# End of the dimer phase of the Shastry–Sutherland model: bounds proved in Lean

## Problem

I want a rigorous lower bound on the coupling at which the dimer phase of the Shastry–Sutherland model ends. Spins 1/2 on a square lattice have the Heisenberg exchange J Sᵢ·Sⱼ with their nearest neighbours. Each also belongs to one diagonal bond of exchange 1, a dimer, and neighbouring dimers are at right angles. The product of singlets on the dimers is an eigenstate at every J, with energy −3/4 per dimer. I want the largest J up to which it is a ground state of every large enough periodic lattice. The magnet SrCu₂(BO₃)₂ lies just below that coupling, and pressure drives it across. The known value, from Corboz and Mila's tensor-network calculation (arXiv:1212.2983), is 0.675.

## Result

The exact value is between 0.6525928 and 0.6806. The bounds differ by 4.1% of the upper one.

## The claim in Lean 4

```lean
import Mathlib

open scoped Matrix

/-- The exchange on the dimers of one orientation. On the others it is 1. -/
noncomputable def secondDimer : ℝ := 1

/-- Operators on spins 1/2 at the sites `Λ`. In a basis state each spin is up (0) or down (1). -/
abbrev Operator (Λ : Type) := Matrix (Λ → Fin 2) (Λ → Fin 2) ℂ

/-- The x, y and z components of one spin. -/
noncomputable def spinMatrix : Fin 3 → Matrix (Fin 2) (Fin 2) ℂ :=
  ![!![0, 1 / 2; 1 / 2, 0], !![0, -Complex.I / 2; Complex.I / 2, 0], !![1 / 2, 0; 0, -1 / 2]]

/-- Component `a` of the spin at site `x`. -/
noncomputable def spin {Λ : Type} [Fintype Λ] [DecidableEq Λ] (a : Fin 3) (x : Λ) : Operator Λ :=
  .of fun s t => if ∀ y, y ≠ x → s y = t y then spinMatrix a (s x) (t x) else 0

/-- The scalar product of the spins at `x` and `y`. -/
noncomputable def exchange {Λ : Type} [Fintype Λ] [DecidableEq Λ] (x y : Λ) : Operator Λ :=
  ∑ a, spin a x * spin a y

/-- The sites of a periodic square lattice of side `2 * n`. -/
abbrev Site (n : ℕ) := ZMod (2 * n) × ZMod (2 * n)

/-- The dimer across the square whose lower left corner is `(i, j)`, if it has one. -/
noncomputable def dimer {n : ℕ} [NeZero n] (i j : ZMod (2 * n)) : Operator (Site n) :=
  if Even i.val ∧ Even j.val then exchange (i, j) (i + 1, j + 1)
  else if Odd i.val ∧ Odd j.val then secondDimer • exchange (i + 1, j) (i, j + 1)
  else 0

/-- The Hamiltonian with the exchange `J` between nearest neighbours. -/
noncomputable def hamiltonian (n : ℕ) [NeZero n] (J : ℝ) : Operator (Site n) :=
  ∑ i, ∑ j, (J • (exchange (i, j) (i + 1, j) + exchange (i, j) (i, j + 1)) + dimer i j)

/-- The energy of the product of singlets on the dimers, of which each orientation has `n ^ 2`. -/
noncomputable def singletEnergy (n : ℕ) : ℝ :=
  -3 / 4 * (1 + secondDimer) * n ^ 2

/-- `ψ` is a normalised state, given by its amplitude on each basis state. -/
def IsState {B : Type} [Fintype B] (ψ : B → ℂ) : Prop :=
  ∑ s, ‖ψ s‖ ^ 2 = 1

/-- The mean of the operator `A` in the state `ψ`. -/
noncomputable def mean {B : Type} [Fintype B] (A : Matrix B B ℂ) (ψ : B → ℂ) : ℝ :=
  (star ψ ⬝ᵥ A *ᵥ ψ).re

/-- For every `J` from 0 to `bound`, on every large enough lattice, no state lies below the product
of singlets. -/
def Claim (bound : ℝ) : Prop :=
  ∀ J : ℝ, 0 ≤ J → J ≤ bound → ∀ᶠ n : ℕ in Filter.atTop, ∀ [NeZero n], ∀ ψ, IsState ψ →
    singletEnergy n ≤ mean (hamiltonian n J) ψ
```

## Numerical facts

These assertions were checked in ball arithmetic. The proof assumes them, as the proposition `Facts` about exact real numbers, with their definitions in the namespace `Numerics`. A body of `...` stands for an array in the certificate.

```python
bits = 64

# ---------------------------------------------------------------- one dimer
# A dimer has the states s, x, y, z. Letter t is a multiplet of spin sp(t) of real 4 by 4 matrices LET(t, a).
def sp(t: Nat) -> Nat: ...
def isodd(t: Nat) -> Nat: ...
def anti(t: Nat) -> Nat: ...
def kills(t: Nat) -> Nat: ...
def LET(t: Nat, a: Nat, i: Nat, j: Nat) -> Real: ...
def nopt(ta: Nat, tb: Nat) -> Nat: ...
def opt(ta: Nat, tb: Nat, d: Nat) -> Nat: ...
def redN(ta: Nat, tb: Nat, d: Nat) -> Real: ...
# Integer Clebsch-Gordan tensors, and the 9j symbols NN / ND.
def W(l: Nat, s: Nat, j: Nat, k: Nat, a: Nat, m: Nat) -> Real: ...
def G(ja: Nat, jb: Nat, jo: Nat, ma: Nat, mb: Nat, mo: Nat) -> Real: ...
def F(sa: Nat, sb: Nat, so: Nat, a: Nat, b: Nat, c: Nat) -> Real: ...
def NN(ia: Nat, ib: Nat, io: Nat) -> Real: ...
def ND(ia: Nat, ib: Nat, so: Nat, jo: Nat) -> Real: ...
def wt(j: Nat, m: Nat) -> Real: ...
def cw(l: Nat, t: Nat, j: Nat) -> Real: ...

def sg(n: Nat) -> Real:
    return 1 if n % 2 == 0 else -1
def eye(i: Nat, j: Nat) -> Real:
    return 1 if i == j else real(0)
def step(l: Nat, s: Nat, j: Nat) -> Nat:
    return (l * 3 + s) * 7 + j
def allowed(l: Nat, s: Nat, j: Nat) -> Nat:
    return 1 if l <= j + s and j <= l + s and s <= l + j else 0
@table(84, 84, 7, 3, 7)
def NJ(ia: Nat, ib: Nat, lo: Nat, so: Nat, jo: Nat) -> Real:
    return NN(ia, ib, step(lo, so, jo)) / ND(ia, ib, so, jo)
@table(84, 84, 147)
def NZ(ia: Nat, ib: Nat, io: Nat) -> Nat:
    return 1 if NN(ia, ib, io) == 0 else 0
@table(7, 6, 7, 13, 13, 4, 4)
def BL(l: Nat, t: Nat, j: Nat, k: Nat, m: Nat, i: Nat, h: Nat) -> Real:
    return sum(W(l, sp(t), j, k, a, m) * LET(t, a, i, h) for a in range(2 * sp(t) + 1))

#@ letters
assert sp(0) == 0 and sp(2) == 1 and sp(6) == 1 and anti(0) == 0 and all(sp(t) < 3 for t in range(8))
#@ explicit
assert all(LET(0, 0, i, j) == eye(i, j) and all(LET(6, a, i, j) == eye(i, 0) * eye(j, a + 1) and LET(2, a, i, j) == eye(i, (a + 2) % 3 + 1) * eye(j, (a + 1) % 3 + 1) - eye(j, (a + 2) % 3 + 1) * eye(i, (a + 1) % 3 + 1) for a in range(3)) for i in range(4) for j in range(4))
#@ flip
assert all(sg(min(i, 1)) * LET(t, a, i, j) * sg(min(j, 1)) == sg(isodd(t)) * LET(t, a, i, j) for t in range(8) for a in range(5) for i in range(4) for j in range(4))
#@ anti
assert all(LET(t, a, j, i) == sg(anti(t)) * LET(t, a, i, j) for t in range(6) for a in range(5) for i in range(4) for j in range(4))
#@ corner
assert all(t == 0 or LET(t, a, 0, 0) == 0 for t in range(6) for a in range(5))
#@ kills
assert all(kills(t) == 0 or LET(t, a, i, 0) == 0 for t in range(8) for a in range(5) for i in range(4))
#@ opt
assert all(opt(ta, tb, d) < 6 for ta in range(8) for tb in range(8) for d in range(nopt(ta, tb)))
#@ product
assert all(12 * sum(LET(ta, a, h, i) * LET(tb, b, h, j) for h in range(4)) == sum(redN(ta, tb, d) * sum(F(sp(ta), sp(tb), sp(opt(ta, tb, d)), a, b, c) * LET(opt(ta, tb, d), c, i, j) for c in range(2 * sp(opt(ta, tb, d)) + 1)) for d in range(nopt(ta, tb))) for ta in range(8) for tb in range(8) for a in range(2 * sp(ta) + 1) for b in range(2 * sp(tb) + 1) for i in range(4) for j in range(4))
#@ W0
assert all(W(j, 0, j, k, 0, m) == eye(k, m) for j in range(7) for k in range(2 * j + 1) for m in range(2 * j + 1))
#@ W1
assert all(W(0, 1, 1, 0, a, m) == eye(a, m) and G(1, 1, 0, a, m, 0) == eye(a, m) for a in range(3) for m in range(3))
#@ G0
assert all(G(0, 0, j, 0, 0, m) == eye(j, 0) for j in range(7) for m in range(2 * j + 1))
#@ ninej
assert all(jo == 7 or ND(step(la, sa, ja), step(lb, sb, jb), so, jo) != 0 and (allowed(la, sa, ja) == 0 or allowed(lb, sb, jb) == 0 or all(
    ND(step(la, sa, ja), step(lb, sb, jb), so, jo) * sum(0 if W(la, sa, ja, ka, a, ma) == 0 else W(la, sa, ja, ka, a, ma) * sum(0 if W(lb, sb, jb, kb, b, mb) == 0 else W(lb, sb, jb, kb, b, mb) * (G(ja, jb, jo, ma, mb, mo) * F(sa, sb, so, a, b, c)) for mb in range(2 * jb + 1) for b in range(2 * sb + 1)) for ma in range(2 * ja + 1) for a in range(2 * sa + 1))
    == sum(0 if allowed(lo, so, jo) == 0 else NN(step(la, sa, ja), step(lb, sb, jb), step(lo, so, jo)) * sum(G(la, lb, lo, ka, kb, ko) * W(lo, so, jo, ko, c, mo) for ko in range(2 * lo + 1)) for lo in range(7))
    for mo in range(2 * jo + 1) for ka in range(2 * la + 1) for kb in range(2 * lb + 1) for c in range(2 * so + 1))) for jo in range(8) for la in range(4) for sa in range(3) for ja in range(4) for lb in range(4) for sb in range(3) for jb in range(4) for so in range(3))
#@ idle
assert all(NJ(step(ja, 0, ja), step(jb, 0, jb), jo, 0, jo) == 1 for ja in range(4) for jb in range(4) for jo in range(7))
#@ wt
assert wt(0, 0) == 1
#@ norm
assert all(0 < cw(l, t, j) and psd((2 * l + 1) * 4, lambda x, y: cw(l, t, j) ** 2 * wt(l, x // 4) * eye(x, y) - sum(wt(j, m) * (BL(l, t, j, x // 4, m, i, x % 4) * BL(l, t, j, y // 4, m, i, y % 4)) for m in range(2 * j + 1) for i in range(4))) for l in range(7) for t in range(6) for j in range(7))

# ---------------------------------------------------------------- the operator basis
# Pattern p puts a letter on each dimer x of a 7 by 7 window, and couples them to spin 1 in mult(p) ways.
def npat() -> Nat: ...
def nsym() -> Nat: ...
def pattern(p: Nat, x: Nat) -> Nat: ...
def centre(p: Nat) -> Nat: ...
def mult(p: Nat) -> Nat: ...
def row(p: Nat) -> Nat: ...
def nrows() -> Nat: ...
# Its image under the symmetry r lists the same spins in another order, and UN / UD recouples them.
def uof(p: Nat, r: Nat) -> Nat: ...
def nus() -> Nat: ...
def ulen(u: Nat) -> Nat: ...
def umult(u: Nat) -> Nat: ...
def usrc(u: Nat) -> Nat: ...
def uspin(u: Nat, i: Nat) -> Nat: ...
def upos(u: Nat, i: Nat) -> Nat: ...
def upath(u: Nat, a: Nat, i: Nat) -> Nat: ...
def UN(u: Nat, a: Nat, b: Nat) -> Real: ...
def UD(u: Nat) -> Real: ...
def maxmult() -> Nat: ...

@table(8, 49)
def perm(r: Nat, x: Nat) -> Nat:
    a = x // 7 if r < 4 else x % 7
    b = x % 7 if r < 4 else x // 7
    return x if 49 <= x else 7 * (a if r % 2 == 0 else 6 - a) + (b if r // 2 % 2 == 0 else 6 - b)
@table(8, 2, 49)
def flips(r: Nat, c: Nat, x: Nat) -> Nat:
    return r % 2 if (x // 7 + x % 7 + c) % 2 == 0 else r // 2 % 2
def both(r: Nat, g: Nat) -> Nat:
    return r // 4 * 4 + (r // 2 + g // 2) % 2 * 2 + (r + g) % 2
@table(npat(), 8, 49)
def TP(p: Nat, r: Nat, x: Nat) -> Nat:
    return pattern(p, perm(r, x))
@table(npat(), 8, 50)
def CN(p: Nat, r: Nat, x: Nat) -> Nat:
    return sum(min(TP(p, r, y), 1) for y in range(x))
def JW(p: Nat, r: Nat, a: Nat, x: Nat) -> Nat:
    return upath(uof(p, r), a, CN(p, r, x))
@table(npat(), 8, maxmult(), 49)
def ST(p: Nat, r: Nat, a: Nat, x: Nat) -> Nat:
    return step(JW(p, r, a, x), sp(TP(p, r, x)), JW(p, r, a, x + 1))
def ctens(u: Nat, a: Nat, code: Nat, k: Nat, m: Nat) -> Real:
    return 1 if k == 0 else sum(0 if W(upath(u, a, k - 1), uspin(u, k - 1), upath(u, a, k), h, code // 5 ** upos(u, k - 1) % 5, m) == 0 else W(upath(u, a, k - 1), uspin(u, k - 1), upath(u, a, k), h, code // 5 ** upos(u, k - 1) % 5, m) * ctens(u, a, code, k - 1, h) for h in range(2 * upath(u, a, k - 1) + 1))

#@ nsym
assert 4 <= nsym() and nsym() <= 8
#@ pat
assert all(centre(p) < 2 and row(p) + mult(p) <= nrows() and sum(kills(TP(p, 0, x)) for x in range(49)) != 0 and all(pattern(p, x) < 8 for x in range(49)) for p in range(npat()))
#@ image
assert all(uof(p, r) < nus() and usrc(uof(p, r)) == uof(p, 0) and umult(uof(p, r)) == mult(p) and CN(p, r, 49) == ulen(uof(p, r)) and all(TP(p, r, x) == 0 or (uspin(uof(p, r), CN(p, r, x)) == sp(TP(p, r, x)) and upos(uof(p, r), CN(p, r, x)) == CN(p, 0, perm(r, x))) for x in range(49)) for p in range(npat()) for r in range(8))
#@ path
assert all(JW(p, r, a, 0) == 0 and JW(p, r, a, 49) == 1 and all(JW(p, r, a, x) < 4 and JW(p, r, a, x + 1) < 4 and allowed(JW(p, r, a, x), sp(TP(p, r, x)), JW(p, r, a, x + 1)) != 0 for x in range(49)) for p in range(npat()) for r in range(8) for a in range(mult(p)))
#@ recouple
assert all(UD(u) != 0 and all(sum(code // 5 ** i % 5 - 2 * uspin(usrc(u), i) for i in range(ulen(usrc(u)))) != 0 or all(UD(u) * ctens(usrc(u), a, code, ulen(usrc(u)), m) == sum(0 if UN(u, a, b) == 0 else UN(u, a, b) * ctens(u, b, code, ulen(u), m) for b in range(umult(u))) for a in range(umult(u)) for m in range(3)) for code in range(5 ** ulen(usrc(u)))) for u in range(nus()))
@table(nus(), maxmult(), maxmult())
def U(u: Nat, a: Nat, b: Nat) -> Real:
    return UN(u, a, b) / UD(u)

# ---------------------------------------------------------------- the Gram matrices, one for each character of the mirrors
# They are the scalar products of integer vectors LI, measured from the last one. How those are unpacked doesn't matter to the proof.
def stream(i: Nat) -> Nat: ...
def heads(i: Nat) -> Nat: ...
def ncols(c: Nat) -> Nat: ...
def rowbits(c: Nat, i: Nat) -> Nat: ...
def colbits(c: Nat, k: Nat) -> Nat: ...
def colstep(c: Nat, k: Nat) -> Nat: ...
def rowscale(i: Nat) -> Real: ...
def rowblock(i: Nat) -> Nat: ...
def rowlow(c: Nat, i: Nat) -> Nat: ...
def rowhead(c: Nat, i: Nat) -> Nat: ...
maxcols = max(max(ncols(0), ncols(1)), max(ncols(2), ncols(3)))
def width(c: Nat, i: Nat, k: Nat) -> Nat:
    return (rowbits(c, i) + colbits(c, k)) // 8 - 32
@table(4, 512, maxcols)
def skipped(c: Nat, b: Nat, k: Nat) -> Nat:
    return sum((b + colbits(c, n)) // 8 - 32 for n in range(k))
@table(4, nrows() + 1, maxcols)
def LI(c: Nat, i: Nat, k: Nat) -> Nat:
    def read(at: Nat, w: Nat) -> Nat:
        low = sum(stream(at // 8 + h) * 256 ** h for h in range(6)) // 2 ** (at % 8) % 2 ** w
        return 4503599627370496 + (heads(rowhead(c, i) + k) * 2 ** w + low) * colstep(c, k) - 128 * 2 ** w * colstep(c, k)
    return 4503599627370496 if i == nrows() or k >= ncols(c) or rowbits(c, i) == 0 else read(rowlow(c, i) + skipped(c, rowbits(c, i), k), width(c, i, k))
def square(x: Nat, y: Nat) -> Nat:
    t = x + 1099511627776 - y  # This avoids branches.
    d = t // 1099511627776 * (t % 1099511627776) * 2 + 1099511627776 - t
    return d * d
@table(4, nrows(), nrows() + 1)
def distance(c: Nat, i: Nat, j: Nat) -> Nat:
    return 0 if j <= i else sum(square(LI(c, i, k), LI(c, j, k)) for k in range(ncols(c)))
def XU(c: Nat, i: Nat, j: Nat) -> Real:
    return 0 if rowblock(i) != rowblock(j) else (real(distance(c, i, nrows()) + distance(c, j, nrows()) + (1 + distance(c, i, nrows()) // 68719476736 if i == j else 0)) - distance(c, i, j)) * rowscale(i) * rowscale(j)

def XS(c: Nat, i: Nat, j: Nat) -> Real:
    return XU(c, min(i, j), max(i, j))
#@ near
assert all(4503049871556608 <= LI(c, i, k) and LI(c, i, k) < 4504149383184384 for i in range(nrows() + 1) for c in range(4) for k in range(ncols(c)))
def chi(c: Nat, g: Nat) -> Real:
    return sg(c * g + c // 2 * (g // 2))
def XG(g: Nat, i: Nat, j: Nat) -> Real:
    return sum(chi(c, g) * XS(c, i, j) for c in range(4))

# The first seven patterns are single letters, and these terms in them make lam N + V on one unit cell.
def lam() -> Real: ...
delta = real(1)
def place(p: Nat) -> Nat:
    return 24 + p % 2 if p < 4 else 17 if p == 4 else 31 if p == 5 else 26
#@ single
assert 7 <= npat() and all(centre(p) == 0 and mult(p) == 1 and all(TP(p, 0, x) == ((6 if p // 2 == 1 else 2) if x == place(p) else 0) for x in range(49)) for p in range(7))
def target(p: Nat, q: Nat) -> Real:
    k = 10 * p + q
    return lam() / 2 if k == 0 else lam() * delta / 2 if k == 11 else 1 / 2 if k == 1 or k == 4 or k == 5 or k == 16 else 1 if k == 24 or k == 3 else -1 if k == 25 or k == 36 else 0
def weight(p: Nat, q: Nat) -> Nat:
    return 0 if centre(p) != centre(q) or q < p else 1 if p == q else 2
def XR(p: Nat, q: Nat, g: Nat, a: Nat, b: Nat) -> Real:
    return weight(p, q) * XG(g, row(p) + a, row(q) + b) - (target(p, q) if q < 7 and p <= q and g == 0 else 0)

# ---------------------------------------------------------------- products of two operators
# Pattern p times the image g of pattern q is a sum of nout(p, q, g) patterns, the items.
def nout(p: Nat, q: Nat, g: Nat, x: Nat) -> Nat:
    return prod(nopt(TP(p, 0, y), TP(q, g, y)) for y in range(x))
def digit(p: Nat, q: Nat, g: Nat, d: Nat, x: Nat) -> Nat:
    return 0 if nopt(TP(p, 0, x), TP(q, g, x)) == 1 else d // nout(p, q, g, x) % nopt(TP(p, 0, x), TP(q, g, x))
def out(p: Nat, q: Nat, g: Nat, d: Nat, x: Nat) -> Nat:
    return opt(TP(p, 0, x), TP(q, g, x), digit(p, q, g, d, x))
def parity(p: Nat, q: Nat, g: Nat, d: Nat) -> Nat:
    return sum(anti(out(p, q, g, d, x)) for x in range(49)) % 2

# Items that are images of each other are sorted into groups. How doesn't matter to the proof.
# The test of hide(), which is 1, only stops Lean from trying to evaluate a function.
def hide() -> Nat: ...
npairs = npat() * npat() * 4
@table(npairs)
def pairsize(e: Nat) -> Nat:
    return 0 if weight(e // 4 // npat(), e // 4 % npat()) == 0 else nout(e // 4 // npat(), e // 4 % npat(), e % 4, 49)
@table(npairs + 1)
def pairstart(i: Nat) -> Nat:
    return 0 if i == 0 else pairstart(i - 1) + pairsize(i - 1)
def findpair(t: Nat, lo: Nat, hi: Nat, fuel: Nat) -> Nat:
    return lo if fuel == 0 else lo if hi <= lo + 1 else findpair(t, (lo + hi) // 2, hi, fuel - 1) if pairstart((lo + hi) // 2) <= t else findpair(t, lo, (lo + hi) // 2, fuel - 1)
nall = pairstart(npairs)
@table(nall)
def allitem(t: Nat) -> Nat:
    e = findpair(t, 0, npairs, 40)
    return ((e // 4 // npat() * 65536 + e // 4 % npat()) * 4 + e % 4) * 65536 + (t - pairstart(e))
def ip(v: Nat) -> Nat:
    return v // 17179869184
def iq(v: Nat) -> Nat:
    return v // 262144 % 65536
def ig(v: Nat) -> Nat:
    return v // 65536 % 4
def idg(v: Nat) -> Nat:
    return v % 65536
def noise(i: Nat) -> Nat: ...
@table(nall)
def allkey(t: Nat) -> Nat:
    v = allitem(t)
    @table(49)
    def o(x: Nat) -> Nat:
        return out(ip(v), iq(v), ig(v), idg(v), x)
    odd = sum(anti(o(x)) for x in range(49)) % 2
    @table((1 - odd) * nsym())
    def key(r: Nat) -> Nat:
        k = max(1, sum(min(o(x), 1) for x in range(49)))
        w = sum(min(o(perm(r, x)), 1) * (x // 7 * 1024 + x % 7) for x in range(49))
        a = w // 1024 // k
        b = w % 1024 // k
        return sum(0 if o(perm(r, x)) == 0 else noise((((x // 7 + 6 - a) * 13 + x % 7 + 6 - b) * 2 + (a + b + centre(ip(v)) + r // 4) % 2) * 6 + o(perm(r, x))) for x in range(49)) + 1
    def least(r: Nat) -> Nat:
        return min(min(key(r), key(r + 1)), min(key(r + 2), key(r + 3)))
    first = 0 if odd == 1 else least(0) if nsym() < 8 else min(least(0), least(4))
    return 0 if odd == 1 else first * 256 + sum(2 ** r if key(r) == first else 0 for r in range(nsym()))
@table(nall + 1)
def evenstart(i: Nat) -> Nat:
    return 0 if i == 0 else evenstart(i - 1) + min(allkey(i - 1), 1)
def findeven(t: Nat, lo: Nat, hi: Nat, fuel: Nat) -> Nat:
    return lo if fuel == 0 else lo if hi <= lo + 1 else findeven(t, (lo + hi) // 2, hi, fuel - 1) if evenstart((lo + hi) // 2) <= t else findeven(t, lo, (lo + hi) // 2, fuel - 1)
nitems = evenstart(nall)
@table(nitems)
def sorted0(i: Nat) -> Nat:
    return findeven(i, 0, nall, 40)
def merge1(i: Nat, a: Nat) -> Nat:
    left = i // 2 * 2 + a
    right = i + 1 - a
    return 0 if hide() == 0 else (a + 1) * 4294967296 + sorted0(left) % 4294967296 if a < 1 and (i % 2 >= 1 + a or right >= nitems or allkey(sorted0(left) % 4294967296) // 256 <= allkey(sorted0(right) % 4294967296) // 256) else a * 4294967296 + sorted0(right) % 4294967296
@table(nitems)
def sorted1(i: Nat) -> Nat:
    return merge1(i, 0 if i == 0 else 0 if i % 2 == 0 else sorted1(i - 1) // 4294967296)
# Left out here: 175 repetitive lines, which define merge2, sorted2, merge3, sorted3, merge4, sorted4, merge5, sorted5, merge6, sorted6, merge7, sorted7 and more.

def order(i: Nat) -> Nat:
    return sorted26(i) % 4294967296
@table(nitems + 1)
def groupsbefore(i: Nat) -> Nat:
    return 0 if i == 0 else groupsbefore(i - 1) + (1 if i == 1 or allkey(order(i - 1)) // 256 != allkey(order(i - 2)) // 256 else 0)
def findgroup(t: Nat, lo: Nat, hi: Nat, fuel: Nat) -> Nat:
    return lo if fuel == 0 else lo if hi <= lo + 1 else findgroup(t, (lo + hi) // 2, hi, fuel - 1) if groupsbefore((lo + hi) // 2) <= t else findgroup(t, lo, (lo + hi) // 2, fuel - 1)
ngroups = 0 if hide() == 0 else groupsbefore(nitems)
@table(ngroups + 1)
def groupstart(z: Nat) -> Nat:
    return nitems if z == ngroups else findgroup(z, 0, nitems, 40)
def later(t: Nat, i: Nat) -> Nat:
    return 0 if hide() == 0 else 0 if allkey(order(i)) // 256 < allkey(t) // 256 + (1 if order(i) <= t else 0) else 1
def finditem(t: Nat, lo: Nat, hi: Nat, fuel: Nat) -> Nat:
    return lo if fuel == 0 else lo if hi <= lo + 1 else finditem(t, (lo + hi) // 2, hi, fuel - 1) if later(t, (lo + hi) // 2) == 0 else finditem(t, lo, (lo + hi) // 2, fuel - 1)
@table(nall)
def rank(t: Nat) -> Nat:
    return 0 if allkey(t) == 0 else finditem(t, 0, nitems, 40)
def groupof(p: Nat, q: Nat, g: Nat, d: Nat) -> Nat:
    return 0 if hide() == 0 else groupsbefore(rank(pairstart((p * npat() + q) * 4 + g) + d) + 1) - 1
def placeof(p: Nat, q: Nat, g: Nat, d: Nat) -> Nat:
    return 0 if hide() == 0 else rank(pairstart((p * npat() + q) * 4 + g) + d) - groupstart(groupof(p, q, g, d))
def base(z: Nat) -> Nat:
    return 0 if hide() == 0 else groupstart(z + 1) - groupstart(z)
@table(nitems)
def item(i: Nat) -> Nat:
    return allitem(order(i)) * 256 + allkey(order(i)) % 256
# If a group's pattern has symmetries, each item is listed once for each.
@table(256, 9)
def bitsbelow(m: Nat, r: Nat) -> Nat:
    return sum(m // 2 ** i % 2 for i in range(r))
@table(256, 8)
def nthbit(m: Nat, k: Nat) -> Nat:
    return sum(1 if bitsbelow(m, r + 1) <= k else 0 for r in range(8))
@table(ngroups)
def copies(z: Nat) -> Nat:
    return 0 if hide() == 0 else bitsbelow(item(groupstart(z)) % 256, 8)
@table(ngroups)
def size(z: Nat) -> Nat:
    return 0 if hide() == 0 else base(z) * copies(z)
@table(ngroups + 1)
def copystart(i: Nat) -> Nat:
    return 0 if i == 0 else copystart(i - 1) + size(i - 1)
def findcopy(t: Nat, lo: Nat, hi: Nat, fuel: Nat) -> Nat:
    return lo if fuel == 0 else lo if hi <= lo + 1 else findcopy(t, (lo + hi) // 2, hi, fuel - 1) if copystart((lo + hi) // 2) <= t else findcopy(t, lo, (lo + hi) // 2, fuel - 1)
@table(copystart(ngroups))
def copyitem(i: Nat) -> Nat:
    z = findcopy(i, 0, ngroups, 40)
    v = item(groupstart(z) + (i - copystart(z)) % base(z))
    return v // 256 * 8 + nthbit(v % 256, (i - copystart(z)) // base(z))
def zp(z: Nat, j: Nat) -> Nat:
    return 0 if hide() == 0 else ip(copyitem(copystart(z) + j) // 8)
def zq(z: Nat, j: Nat) -> Nat:
    return 0 if hide() == 0 else iq(copyitem(copystart(z) + j) // 8)
def zg(z: Nat, j: Nat) -> Nat:
    return 0 if hide() == 0 else ig(copyitem(copystart(z) + j) // 8)
def zd(z: Nat, j: Nat) -> Nat:
    return 0 if hide() == 0 else idg(copyitem(copystart(z) + j) // 8)
def zr(z: Nat, j: Nat) -> Nat:
    return 0 if hide() == 0 else copyitem(copystart(z) + j) % 8
def zt(z: Nat, j: Nat, x: Nat) -> Nat:
    return out(zp(z, j), zq(z, j), zg(z, j), zd(z, j), perm(zr(z, j), x))
# Packed digits: the letters of a group's pattern, and its dimers.
@table(ngroups, 2)
def packed(z: Nat, w: Nat) -> Nat:
    @table(49)
    def o(x: Nat) -> Nat:
        return zt(z, 0, x)
    return sum(0 if o(x) == 0 else 1 + 11 * (o(x) if w == 0 else x) * 64 ** sum(min(o(y), 1) for y in range(x)) for x in range(49))
@table(11, 2)
def powers(i: Nat, w: Nat) -> Nat:
    return 3 ** i if w == 0 else 11 * 64 ** i
def gk(z: Nat) -> Nat:
    return 0 if hide() == 0 else packed(z, 0) % 11
def gt(z: Nat, i: Nat) -> Nat:
    return 0 if hide() == 0 else packed(z, 0) // powers(i, 1) % 64
def gu(z: Nat, i: Nat) -> Nat:
    return 0 if hide() == 0 else packed(z, 1) // powers(i, 1) % 64 // 7 + centre(zp(z, 0)) + zr(z, 0) // 4 + 10
def gv(z: Nat, i: Nat) -> Nat:
    return 0 if hide() == 0 else packed(z, 1) // powers(i, 1) % 64 % 7 + 10
@table(ngroups)
def gseq(z: Nat) -> Nat:
    return 0 if hide() == 0 else sum(sp(gt(z, i)) * 3 ** i for i in range(gk(z)))
# Packed digits: the dimers on which either factor of an item acts, and the shift to its group's pattern.
@table(copystart(ngroups), 2)
def sites(i: Nat, w: Nat) -> Nat:
    z = findcopy(i, 0, ngroups, 40)
    j = i - copystart(z)
    p = zp(z, j)
    q = zq(z, j)
    g = zg(z, j)
    d = zd(z, j)
    r = zr(z, j)
    @table(49)
    def o(x: Nat) -> Nat:
        return 0 if TP(p, r, x) + TP(q, both(r, g), x) == 0 else min(1, sp(TP(p, r, x)) + sp(TP(q, both(r, g), x)) + out(p, q, g, d, perm(r, x)) if w == 0 else out(p, q, g, d, perm(r, x)))
    def term(x: Nat, c: Nat) -> Nat:
        return 1 + x * powers(c, 1) if w == 0 else 0 if c > 0 else (gu(z, 0) - x // 7 - centre(p) - r // 4) * 64 + gv(z, 0) - x % 7
    return sum(0 if o(x) == 0 else term(x, sum(o(y) for y in range(x))) for x in range(49))
def zk(z: Nat, j: Nat) -> Nat:
    return 0 if hide() == 0 else sites(copystart(z) + j, 0) % 11
def zx(z: Nat, j: Nat, i: Nat) -> Nat:
    return 0 if hide() == 0 else sites(copystart(z) + j, 0) // powers(i, 1) % 64
def zu(z: Nat, j: Nat) -> Nat:
    return 0 if hide() == 0 else sites(copystart(z) + j, 1) // 64
def zv(z: Nat, j: Nat) -> Nat:
    return 0 if hide() == 0 else sites(copystart(z) + j, 1) % 64

#@ listed
assert all(weight(p, q) == 0 or all(parity(p, q, g, d) == 1 or (groupof(p, q, g, d) < ngroups and placeof(p, q, g, d) < base(groupof(p, q, g, d)) and zp(groupof(p, q, g, d), placeof(p, q, g, d)) == p and zq(groupof(p, q, g, d), placeof(p, q, g, d)) == q and zg(groupof(p, q, g, d), placeof(p, q, g, d)) == g and zd(groupof(p, q, g, d), placeof(p, q, g, d)) == d) for g in range(4) for d in range(nout(p, q, g, 49))) for p in range(npat()) for q in range(npat()))
#@ once
assert all(zp(z, j) < npat() and zq(z, j) < npat() and zg(z, j) < 4 and zd(z, j) < nout(zp(z, j), zq(z, j), zg(z, j), 49) and zr(z, j) < nsym() and groupof(zp(z, j), zq(z, j), zg(z, j), zd(z, j)) == z and placeof(zp(z, j), zq(z, j), zg(z, j), zd(z, j)) == j % base(z) for z in range(ngroups) for j in range(size(z)))
#@ copies
assert all(0 < copies(z) and size(z) == base(z) * copies(z) and all(zp(z, base(z) * c + j) == zp(z, j) and zq(z, base(z) * c + j) == zq(z, j) and zg(z, base(z) * c + j) == zg(z, j) and zd(z, base(z) * c + j) == zd(z, j) for c in range(copies(z)) for j in range(base(z))) for z in range(ngroups))
def spinof(seq: Nat, i: Nat) -> Nat:
    return seq // powers(i, 0) % 3
#@ group
assert all(0 < gt(z, i) and gt(z, i) < 6 and spinof(gseq(z), i) == sp(gt(z, i)) and gu(z, i) < 20 and gv(z, i) < 20 and all(gu(z, h) != gu(z, i) or gv(z, h) != gv(z, i) for h in range(i)) for z in range(ngroups) for i in range(gk(z)))
def faults(z: Nat, j: Nat) -> Nat:
    p = zp(z, j)
    q = zq(z, j)
    g = zg(z, j)
    d = zd(z, j)
    r = zr(z, j)
    @table(49)
    def o(x: Nat) -> Nat:
        return out(p, q, g, d, perm(r, x))
    @table(zk(z, j))
    def at(i: Nat) -> Nat:
        return zx(z, j, i)
    def wrong(x: Nat, c: Nat) -> Nat:
        return 0 if gt(z, c) == o(x) and gu(z, c) == x // 7 + (centre(p) + r // 4) + zu(z, j) and gv(z, c) == x % 7 + zv(z, j) else 1
    return (0 if sum(min(o(y), 1) for y in range(49)) == gk(z) else 1) + sum((0 if o(x) == 0 else wrong(x, sum(min(o(y), 1) for y in range(x)))) + (0 if sp(TP(p, r, x)) + sp(TP(q, both(r, g), x)) + o(x) == 0 else prod(0 if at(i) == x else 1 for i in range(zk(z, j)))) for x in range(49))
#@ item
assert all(faults(z, j) == 0 and (zu(z, j) + zv(z, j)) % 2 == 0 and all(zx(z, j, i) < 49 and all(zx(z, j, h) != zx(z, j, i) for h in range(i)) for i in range(zk(z, j))) for z in range(ngroups) for j in range(size(z)))

# The ways to couple the first k spins of a sequence to j, and the intermediate spins of each.
@table(11, 59049, 7)
def cnt(k: Nat, seq: Nat, j: Nat) -> Nat:
    return (1 if j == 0 else 0) if k == 0 else sum(0 if allowed(l, spinof(seq, k - 1), j) == 0 else cnt(k - 1, seq, l) for l in range(7))
@table(59049, 10, 7, 8)
def off(seq: Nat, k: Nat, j: Nat, h: Nat) -> Nat:
    return sum(0 if allowed(l, spinof(seq, k), j) == 0 else cnt(k, seq, l) for l in range(h))
def path(k: Nat, seq: Nat, j: Nat, mu: Nat, i: Nat) -> Nat:
    return j if k <= i else sum(path(k - 1, seq, l, mu - off(seq, k - 1, j, l), i) if off(seq, k - 1, j, l) <= mu and mu < off(seq, k - 1, j, l + 1) else 0 for l in range(7))
def wider(z: Nat, m: Nat) -> Nat:
    return sum(max(mult(zp(z, j)), mult(zq(z, j))) - m for j in range(size(z)))
def widest(z: Nat) -> Nat:
    return 1 if wider(z, 1) == 0 else 3 if wider(z, 3) == 0 else 6 if wider(z, 6) == 0 else maxmult()

# What is left of the sum of squares, less lam N + V, in group z, times the norms of its operators.
def leftover(z: Nat) -> Real:
    dim = cnt(gk(z), gseq(z), 0)
    wide = widest(z)
    @table(dim, gk(z) + 1)
    def jo(mu: Nat, i: Nat) -> Nat:
        return path(gk(z), gseq(z), 0, mu, i)
    @table(size(z))
    def jp(j: Nat) -> Nat:
        return zp(z, j)
    @table(size(z))
    def jq(j: Nat) -> Nat:
        return zq(z, j)
    @table(size(z))
    def jg(j: Nat) -> Nat:
        return zg(z, j)
    @table(size(z))
    def jd(j: Nat) -> Nat:
        return zd(z, j)
    @table(size(z))
    def jr(j: Nat) -> Nat:
        return zr(z, j)
    @table(size(z))
    def js(j: Nat) -> Nat:
        return both(jr(j), jg(j))
    @table(size(z))
    def ma(j: Nat) -> Nat:
        return mult(jp(j))
    @table(size(z))
    def mb(j: Nat) -> Nat:
        return mult(jq(j))
    @table(size(z), 49)
    def o(j: Nat, x: Nat) -> Nat:
        return out(jp(j), jq(j), jg(j), jd(j), perm(jr(j), x))
    @table(size(z), 10, 3)
    def co(j: Nat, i: Nat, w: Nat) -> Nat:
        return sp(o(j, zx(z, j, i))) if w == 2 else sum(min(o(j, y), 1) for y in range(zx(z, j, i) + w))
    @table(size(z), 10)
    def at(j: Nat, i: Nat) -> Nat:
        return zx(z, j, i)
    @table(size(z), wide, 10)
    def ia(j: Nat, a: Nat, i: Nat) -> Nat:
        return ST(jp(j), jr(j), a, at(j, i)) if a < ma(j) else 0
    @table(size(z), wide, 10)
    def ib(j: Nat, b: Nat, i: Nat) -> Nat:
        return ST(jq(j), js(j), b, at(j, i)) if b < mb(j) else 0
    @table(size(z))
    def factor(j: Nat) -> Real:
        p = jp(j)
        q = jq(j)
        g = jg(j)
        r = jr(j)
        return sg(sum(flips(g, centre(p), perm(g, x)) * isodd(TP(q, g, x)) for x in range(49))) * (prod(redN(TP(p, 0, x), TP(q, g, x), digit(p, q, g, jd(j), x)) for x in range(49)) / real(12) ** 49) * sg(sum(flips(r, centre(p), perm(r, x)) * isodd(o(j, x)) for x in range(49)))
    @table(size(z), wide, wide)
    def x0(j: Nat, a: Nat, b: Nat) -> Real:
        return XR(jp(j), jq(j), jg(j), a, b) if a < ma(j) and b < mb(j) else 0
    @table(size(z), wide, wide)
    def x1(j: Nat, a: Nat, b: Nat) -> Real:
        return sum(x0(j, a, h) * U(uof(jq(j), js(j)), h, b) for h in range(mb(j))) if a < ma(j) and b < mb(j) else 0
    @table(size(z), wide, wide)
    def x2(j: Nat, a: Nat, b: Nat) -> Real:
        return sum(x1(j, h, b) * U(uof(jp(j), jr(j)), h, a) for h in range(ma(j))) if a < ma(j) and b < mb(j) else 0
    def value(j: Nat, mu: Nat) -> Real:
        k = zk(z, j)
        @table(k)
        def io(i: Nat) -> Nat:
            return step(jo(mu, co(j, i, 0)), co(j, i, 2), jo(mu, co(j, i, 1)))
        return factor(j) * sum(x2(j, a, b) * prod(NJ(ia(j, a, i), ib(j, b, i), jo(mu, co(j, i, 0)), co(j, i, 2), jo(mu, co(j, i, 1))) for i in range(k)) if sum(NZ(ia(j, a, i), ib(j, b, i), io(i)) for i in range(k)) == 0 else 0 for a in range(ma(j)) for b in range(mb(j)))
    return sum(abs(sum(value(j, mu) for j in range(size(z)))) * prod(cw(jo(mu, i), gt(z, i), jo(mu, i + 1)) for i in range(gk(z))) for mu in range(dim))
@table(ngroups)
def loss(z: Nat) -> Real:
    return leftover(z) * max(sum(1 - (gu(z, i) + gv(z, i)) % 2 for i in range(gk(z))), sum((gu(z, i) + gv(z, i)) % 2 for i in range(gk(z))) / delta) / copies(z)
#@ sym
assert nsym() == 8
#@ lower
assert 0.6525928 * (show(lam()) + show(sum(loss(z) for z in range(ngroups)))) <= 1

# ---------------------------------------------------------------- the trial state
# A strip is a matrix product state with the tensors i = 0, 1, 2 on the three plaquettes of a column. A bond has nm multiplets,
# of which the extent(l) from start(l) on have spin l. A tensor is a sum, over the plaquette's multiplets k, of RED times CG.
def nm() -> Nat: ...
def extent(l: Nat) -> Nat: ...
def jj(a: Nat) -> Nat: ...
def stored(i: Nat, a: Nat, k: Nat, b: Nat) -> Nat: ...
def mixing(i: Nat, a: Nat, b: Nat) -> Real: ...
def cscale(l: Nat, k: Nat, j: Nat) -> Real: ...
def density(i: Nat, a: Nat, b: Nat) -> Real: ...
def gate(p: Nat, q: Nat, s: Nat, u: Nat) -> Real: ...
# Integer tables. GA and TT are the tensor operators on a bond and on a plaquette, for the left (z = 0) and right (z = 1) sides.
# CN1 / DEN and CN2 / DEN are their recoupling coefficients.
def CG(l: Nat, k: Nat, j: Nat, m: Nat, s: Nat, n: Nat) -> Real: ...
def GA(z: Nat, r: Nat, q: Nat, l: Nat, h: Nat, m: Nat, n: Nat) -> Real: ...
def TT(z: Nat, w: Nat, q: Nat, s: Nat, t: Nat) -> Real: ...
def rk(w: Nat) -> Nat: ...
def CN1(z: Nat, l: Nat, h: Nat, k: Nat, g: Nat, j: Nat, f: Nat, w: Nat) -> Real: ...
def CN2(r: Nat, l: Nat, h: Nat, k: Nat, j: Nat, f: Nat) -> Real: ...
def DEN() -> Real: ...
def met(z: Nat, l: Nat, m: Nat) -> Real: ...
def phi(s: Nat) -> Real: ...
@table(5)
def start(l: Nat) -> Nat:
    return sum(extent(h) for h in range(l))
def nx(i: Nat) -> Nat:
    return (i + 1) % 3
@table(3, nm(), 6, nm())
def RED(i: Nat, a: Nat, k: Nat, b: Nat) -> Real:
    return cscale(jj(a), k, jj(b)) * sum(0 if stored(i, a, k, c) == 0 else (real(stored(i, a, k, c)) - 32768) * mixing(i, c, b) for c in range(nm()))
@table(2, 3, 6, nm(), nm())
def RZ(z: Nat, i: Nat, k: Nat, b: Nat, a: Nat) -> Real:
    return RED(i, a, k, b) if z == 0 else RED(i, b, k, a)
@table(2, 4, 6, 4, 16, 7, 7)
def CS(z: Nat, l: Nat, k: Nat, j: Nat, s: Nat, n: Nat, m: Nat) -> Real:
    return CG(l, k, j, m, s, n) if z == 0 else CG(j, k, l, n, s, m)
@table(5, 9, 5, 9, 4, 4)
def DOT(r: Nat, q: Nat, e: Nat, p: Nat, l: Nat, h: Nat) -> Real:
    return sum(GA(0, r, q, l, h, m, n) * GA(1, e, p, l, h, m, n) for m in range(7) for n in range(7))
@table(2, 70)
def TRW(z: Nat, w: Nat) -> Real:
    return sum(TT(z, w, 0, s, s) for s in range(16))
PN = sum(phi(s) * phi(s) for s in range(16))
def sandwich(z: Nat, r: Nat, q: Nat, l: Nat, h: Nat, k: Nat, g: Nat, j: Nat, f: Nat, s: Nat, t: Nat, x: Nat, y: Nat) -> Real:
    return sum(0 if CS(z, l, k, j, s, x, m) == 0 else CS(z, l, k, j, s, x, m) * sum(CS(z, h, g, f, t, y, n) * GA(z, r, q, l, h, m, n) for n in range(7)) for m in range(7))
@table(2, 4, 6, 4, 16, 7)
def CSN(z: Nat, l: Nat, k: Nat, j: Nat, s: Nat, x: Nat) -> Nat:
    return sum(0 if CS(z, l, k, j, s, x, m) == 0 else 1 for m in range(7))
def quick(z: Nat, r: Nat, q: Nat, l: Nat, h: Nat, k: Nat, g: Nat, j: Nat, f: Nat, s: Nat, t: Nat, x: Nat, y: Nat) -> Real:
    return 0 if CSN(z, l, k, j, s, x) == 0 or CSN(z, h, g, f, t, y) == 0 else sandwich(z, r, q, l, h, k, g, j, f, s, t, x, y)
@table(2, 70, 6, 6, 4, 4)
def uses(z: Nat, w: Nat, k: Nat, g: Nat, j: Nat, f: Nat) -> Nat:
    return sum(0 if CN1(z, l, h, k, g, j, f, w) == 0 else 1 for h in range(4) for l in range(4))
@table(2, 4, 4, 6, 6, 4, 4, 70)
def CNZ(z: Nat, l: Nat, h: Nat, k: Nat, g: Nat, j: Nat, f: Nat, w: Nat) -> Nat:
    return 0 if CN1(z, l, h, k, g, j, f, w) == 0 else 1
@table(16, 16, 2, 4, 4, 6, 6, 4, 4)
def terms(s: Nat, t: Nat, z: Nat, l: Nat, h: Nat, k: Nat, g: Nat, j: Nat, f: Nat) -> Nat:
    return sum(0 if CNZ(z, l, h, k, g, j, f, w) == 0 else sum(0 if TT(z, w, q, s, t) == 0 else 1 for q in range(9)) for w in range(70))
#@ blocks
assert start(4) == nm() and all(jj(start(l) + a) == l for l in range(4) for a in range(extent(l))) and all(jj(a) < 4 for a in range(nm()))
#@ ranks
assert DEN() != 0 and 0 < PN and rk(0) == 0 and all(rk(w) < 5 for w in range(70))
#@ metric
assert all(0 <= met(z, l, m) and GA(z, 0, 0, l, h, m, n) == eye(l, h) * eye(m, n) * met(z, l, m) for z in range(2) for l in range(4) for h in range(4) for m in range(7) for n in range(7))
#@ traces
assert all((TRW(z, w) == 0 or rk(w) == 0) and all(sum(TT(z, w, q, s, s) for s in range(16)) == eye(q, 0) * TRW(z, w) for q in range(9)) for z in range(2) for w in range(70))
#@ singlet
assert all(TT(z, 0, q, s, t) == eye(q, 0) * (phi(s) * phi(t)) for z in range(2) for q in range(9) for s in range(16) for t in range(16))
#@ scalar
assert all(DOT(r, q, 0, 0, l, h) * GA(0, 0, 0, j, f, m, n) == eye(r, 0) * DOT(0, 0, 0, 0, l, h) * GA(0, r, q, j, f, m, n) for r in range(5) for q in range(9) for l in range(4) for h in range(4) for j in range(4) for f in range(4) for m in range(7) for n in range(7))
#@ opening
assert all(DEN() * quick(z, 0, 0, l, h, k, g, j, f, s, t, x, y) == (0 if terms(s, t, z, l, h, k, g, j, f) == 0 else sum(0 if CN1(z, l, h, k, g, j, f, w) == 0 else CN1(z, l, h, k, g, j, f, w) * sum(0 if TT(z, w, q, s, t) == 0 else TT(z, w, q, s, t) * GA(z, rk(w), q, j, f, x, y) for q in range(9)) for w in range(70))) for s in range(16) for t in range(16) for z in range(2) for l in range(4) for h in range(4) for k in range(6) for g in range(6) for j in range(4) for f in range(4) for x in range(7) for y in range(7))
#@ pushing
assert all(DEN() * sum(quick(0, r, q, l, h, k, g, j, f, s, s, x, y) for s in range(16)) == eye(k, g) * (CN2(r, l, h, k, j, f) * GA(0, r, q, j, f, x, y)) for q in range(9) for r in range(5) for l in range(4) for h in range(4) for k in range(6) for g in range(6) for j in range(4) for f in range(4) for x in range(7) for y in range(7))

def RA(i: Nat, a: Nat, b: Nat) -> Real:
    return density(i, min(a, b), max(a, b))
@table(3)
def RT(i: Nat) -> Real:
    return sum(DOT(0, 0, 0, 0, l, h) * sum(eye(start(l) + a, start(h) + c) * RA(i, start(l) + a, start(h) + c) for a in range(extent(l)) for c in range(extent(h))) for l in range(4) for h in range(4))
#@ traced
assert all(RT(i) != 0 for i in range(3))
# The left and right fixed points on the bond before tensor i.
@table(2, 3, nm(), nm())
def FIX(z: Nat, i: Nat, a: Nat, c: Nat) -> Real:
    return eye(a, c) if z == 0 else RA(i, a, c) / RT(i)
@table(2, 3, 4, 6, nm(), nm())
def BR(z: Nat, i: Nat, l: Nat, k: Nat, b: Nat, c: Nat) -> Real:
    return sum(RZ(z, i, k, b, start(l) + a) * FIX(z, nx(i), start(l) + a, c) for a in range(extent(l)))
@table(2, 3, 70, nm(), nm())
def OPEN0(z: Nat, i: Nat, w: Nat, b: Nat, d: Nat) -> Real:
    return sum(0 if uses(z, w, k, g, jj(b), jj(d)) == 0 else sum(0 if CN1(z, l, h, k, g, jj(b), jj(d), w) == 0 else CN1(z, l, h, k, g, jj(b), jj(d), w) * sum(BR(z, i, l, k, b, start(h) + c) * RZ(z, i, g, d, start(h) + c) for c in range(extent(h))) for h in range(4) for l in range(4)) for k in range(6) for g in range(6)) / DEN()
# Rounding keeps FIX from being exact fixed points. A rare reset of the bond makes up for both defects.
@table(2, 3, nm(), nm())
def DEF(z: Nat, i: Nat, b: Nat, d: Nat) -> Real:
    return FIX(z, i, b, d) - sum(TRW(z, w) * OPEN0(z, i, w, b, d) for w in range(70))
@table(3)
def TAU(i: Nat) -> Real:
    return sum(DOT(0, 0, 0, 0, l, h) * sum(eye(start(l) + a, start(h) + c) * DEF(1, i, start(l) + a, start(h) + c) for a in range(extent(l)) for c in range(extent(h))) for l in range(4) for h in range(4))
#@ density
assert psd(nm(), lambda a, c: FIX(1, 0, a, c))
#@ reset
assert all(0 < TAU(i) and all(psd(nm(), lambda a, c: DEF(z, i, a, c)) for z in range(2)) for i in range(3))
@table(2, 3, 70, nm(), nm())
def OPEN(z: Nat, i: Nat, w: Nat, b: Nat, d: Nat) -> Real:
    return OPEN0(z, i, w, b, d) + eye(w, 0) * (DEF(z, i, b, d) / PN)
@table(3, 70, 6, 4, nm(), nm())
def HALF1(i: Nat, w: Nat, k: Nat, f: Nat, b: Nat, c: Nat) -> Real:
    return sum(0 if CN2(rk(w), l, jj(c), k, jj(b), f) == 0 else CN2(rk(w), l, jj(c), k, jj(b), f) * sum(RZ(0, nx(i), k, b, start(l) + a) * OPEN(0, i, w, start(l) + a, c) for a in range(extent(l))) for l in range(4))
@table(3, 70)
def LOST1(i: Nat, w: Nat) -> Real:
    return sum(DOT(0, 0, 0, 0, l, h) * sum(OPEN(0, i, w, start(l) + a, start(h) + c) * DEF(1, nx(i), start(l) + a, start(h) + c) for a in range(extent(l)) for c in range(extent(h))) for l in range(4) for h in range(4))
@table(3, 70, nm(), nm())
def PUSH1(i: Nat, w: Nat, b: Nat, d: Nat) -> Real:
    return sum(0 if sum(0 if CN2(rk(w), l, h, k, jj(b), jj(d)) == 0 else 1 for l in range(4)) == 0 else sum(HALF1(i, w, k, jj(d), b, start(h) + c) * RZ(0, nx(i), k, d, start(h) + c) for c in range(extent(h))) for k in range(6) for h in range(4)) / DEN() + eye(rk(w), 0) * LOST1(i, w) / TAU(nx(i)) * DEF(0, nx(i), b, d)
@table(3, 70, 6, 4, nm(), nm())
def HALF2(i: Nat, w: Nat, k: Nat, f: Nat, b: Nat, c: Nat) -> Real:
    return sum(0 if CN2(rk(w), l, jj(c), k, jj(b), f) == 0 else CN2(rk(w), l, jj(c), k, jj(b), f) * sum(RZ(0, nx(nx(i)), k, b, start(l) + a) * PUSH1(i, w, start(l) + a, c) for a in range(extent(l))) for l in range(4))
@table(3, 70)
def LOST2(i: Nat, w: Nat) -> Real:
    return sum(DOT(0, 0, 0, 0, l, h) * sum(PUSH1(i, w, start(l) + a, start(h) + c) * DEF(1, nx(nx(i)), start(l) + a, start(h) + c) for a in range(extent(l)) for c in range(extent(h))) for l in range(4) for h in range(4))
@table(3, 70, nm(), nm())
def PUSH2(i: Nat, w: Nat, b: Nat, d: Nat) -> Real:
    return sum(0 if sum(0 if CN2(rk(w), l, h, k, jj(b), jj(d)) == 0 else 1 for l in range(4)) == 0 else sum(HALF2(i, w, k, jj(d), b, start(h) + c) * RZ(0, nx(nx(i)), k, d, start(h) + c) for c in range(extent(h))) for k in range(6) for h in range(4)) / DEN() + eye(rk(w), 0) * LOST2(i, w) / TAU(nx(nx(i))) * DEF(0, nx(nx(i)), b, d)
# The density matrix of plaquette i and the next one up (e = 0), or the next one along the strip (e = 1).
@table(2, 3, 70, 9, 70, 9)
def PW(e: Nat, i: Nat, w: Nat, q: Nat, v: Nat, p: Nat) -> Real:
    return sum(0 if DOT(rk(w), q, rk(v), p, l, h) == 0 else DOT(rk(w), q, rk(v), p, l, h) * sum(OPEN(0, i, w, start(l) + a, start(h) + c) * OPEN(1, nx(i), v, start(l) + a, start(h) + c) if e == 0 else PUSH2(i, w, start(l) + a, start(h) + c) * OPEN(1, i, v, start(l) + a, start(h) + c) for a in range(extent(l)) for c in range(extent(h))) for l in range(4) for h in range(4))
@table(2, 3, 16, 16, 70, 9)
def PH(e: Nat, i: Nat, s: Nat, t: Nat, w: Nat, q: Nat) -> Real:
    return sum(TT(1, v, p, s, t) * PW(e, i, w, q, v, p) for v in range(70) for p in range(9))
@table(2, 3, 16, 16, 16, 16)
def RDM(e: Nat, i: Nat, s: Nat, t: Nat, u: Nat, v: Nat) -> Real:
    return sum(TT(0, w, q, s, t) * PH(e, i, u, v, w, q) for w in range(70) for q in range(9))
@table(3, 16, 16)
def ONE(i: Nat, s: Nat, t: Nat) -> Real:
    return sum(RDM(0, i, s, t, u, u) for u in range(16))

# A cell is the top plaquette of one strip and the bottom plaquette of the next, after the gate, and the middle plaquette above.
@table(16, 16, 16, 16)
def GD(s: Nat, u: Nat, t: Nat, v: Nat) -> Real:
    return eye(s, t) * eye(u, v) - sum(gate(p, q, s, u) * gate(p, q, t, v) for p in range(16) for q in range(16))
#@ gate
assert psd(256, lambda x, y: GD(x // 16, x % 16, y // 16, y % 16))
@table(16, 16, 8)
def spinbit(p: Nat, q: Nat, k: Nat) -> Nat:
    return (p + 16 * q) // 2 ** k % 2
# Operator w is the matrix unit (a, b) on one spin, and (b, a) on another. There is no spin 12.
def spin1(w: Nat) -> Nat:
    return w if w < 12 else w - 12 if w < 22 else 2 * (w - 22) if w < 28 else 4 * (w - 28) + 2
def spin2(w: Nat) -> Nat:
    return 12 if w < 12 else w - 10 if w < 22 else 2 * (w - 22) + 1 if w < 28 else 4 * (w - 28) + 5
@table(30, 2, 2, 16, 16)
def MO(w: Nat, a: Nat, b: Nat, p: Nat, s: Nat) -> Real:
    return prod(eye(spinbit(p, 0, k), a) * eye(spinbit(s, 0, k), b) if 8 + k == spin1(w) else eye(spinbit(p, 0, k), b) * eye(spinbit(s, 0, k), a) if 8 + k == spin2(w) else eye(spinbit(p, 0, k), spinbit(s, 0, k)) for k in range(4))
@table(30, 2, 2, 16, 16, 16, 16)
def CO(w: Nat, a: Nat, b: Nat, p: Nat, q: Nat, s: Nat, u: Nat) -> Real:
    return prod(eye(spinbit(p, q, k), a) * eye(spinbit(s, u, k), b) if k == spin1(w) else eye(spinbit(p, q, k), b) * eye(spinbit(s, u, k), a) if k == spin2(w) else eye(spinbit(p, q, k), spinbit(s, u, k)) for k in range(8))
@table(30, 2, 2, 16, 16, 16)
def CZ(w: Nat, a: Nat, b: Nat, p: Nat, q: Nat, s: Nat) -> Nat:
    return sum(0 if CO(w, a, b, p, q, s, u) == 0 else 1 for u in range(16))
@table(30, 2, 2, 16, 16, 16, 16)
def CU(w: Nat, a: Nat, b: Nat, t: Nat, v: Nat, p: Nat, q: Nat) -> Real:
    return sum(0 if CZ(w, a, b, p, q, s) == 0 else sum(CO(w, a, b, p, q, s, u) * gate(s, u, t, v) for u in range(16)) for s in range(16))
@table(30, 2, 2, 16, 16, 16, 16)
def GO(w: Nat, a: Nat, b: Nat, s: Nat, t: Nat, u: Nat, v: Nat) -> Real:
    return sum(gate(p, q, s, u) * CU(w, a, b, t, v, p, q) for p in range(16) for q in range(16)) + CO(w, a, b, 0, 0, 0, 0) * GD(s, u, t, v)
def inside(w: Nat, a: Nat, b: Nat) -> Real:
    @table(16, 16)
    def x(u: Nat, v: Nat) -> Real:
        return sum(MO(w, a, b, p, q) * RDM(0, 0, u, v, p, q) for p in range(16) for q in range(16))
    return sum(GO(w, a, b, s, t, u, v) * (ONE(2, s, t) * x(u, v)) for s in range(16) for t in range(16) for u in range(16) for v in range(16))
def above(k: Nat, l: Nat, a: Nat, b: Nat) -> Real:
    @table(16, 16)
    def x(s: Nat, t: Nat) -> Real:
        return sum(MO(k, a, b, p, q) * RDM(0, 1, p, q, s, t) for p in range(16) for q in range(16))
    return sum(GO(l, b, a, s, t, u, v) * (x(s, t) * ONE(0, u, v)) for s in range(16) for t in range(16) for u in range(16) for v in range(16))
def beside(k: Nat, l: Nat, a: Nat, b: Nat) -> Real:
    return sum(sum(0 if GO(k, a, b, s, t, p, q) == 0 else GO(k, a, b, s, t, p, q) * RDM(1, 0, p, q, u, v) for p in range(16) for q in range(16)) * sum(GO(l, b, a, p, q, u, v) * RDM(1, 2, s, t, p, q) for p in range(16) for q in range(16)) for s in range(16) for t in range(16) for u in range(16) for v in range(16)) if k < 8 else sum(MO(k, a, b, s, t) * sum(MO(l, b, a, u, v) * RDM(1, 1, s, t, u, v) for u in range(16) for v in range(16)) for s in range(16) for t in range(16))
def EI(w: Nat) -> Real:
    return sum(inside(w, a, b) for a in range(2) for b in range(2)) / 2 - 1 / 4
def EV(k: Nat, l: Nat) -> Real:
    return sum(above(k, l, a, b) for a in range(2) for b in range(2)) / 2 - 1 / 4
def EH(k: Nat, l: Nat) -> Real:
    return sum(beside(k, l, a, b) for a in range(2) for b in range(2)) / 2 - 1 / 4
upper = 0.6806
trial = upper * (EI(12) + EI(13) + EI(14) + EI(15) + EI(16) + EI(17) + EI(18) + EI(19) + EI(20) + EI(21) + EI(22) + EI(23) + EI(24) + EI(25) + EI(26) + EI(27) + EV(10, 0) + EV(11, 1) + EH(1, 0) + EH(3, 2) + EH(5, 4) + EH(7, 6) + EH(9, 8) + EH(11, 10)) + (EI(28) + EI(29) + EV(10, 1)) + delta * (EH(3, 0) + EH(7, 4) + EH(11, 8))
#@ trial
assert show(trial) < -9 / 4 * (1 + delta)
```

The certificate's arrays, by value or by size: hide = 1; noise: 2028; F: 3 × 3 × 3 × 5 × 5 × 5; NN: 84 × 84 × 147; ND: 84 × 84 × 3 × 7; wt: 7 × 13; W: 7 × 3 × 7 × 13 × 5 × 13; G: 4 × 4 × 7 × 7 × 7 × 13; LET: 8 × 5 × 4 × 4; cw: 7 × 6 × 7; sp = [0, 1, 1, 1, 0, 2, 1, 0]; isodd = [0, 1, 0, 1, 0, 0, 1, 0]; anti = [0, 1, 1, 0, 0, 0]; kills = [0, 0, 1, 0, 1, 1, 1, 0]; nopt: 8 × 8; opt: 8 × 8 × 4; redN: 8 × 8 × 4; npat = 2679; nsym = 8; pattern: 2679 × 49; centre: 2679; mult: 2679; row: 2679; nrows = 4300; uof: 2679 × 8; maxmult = 6; nus = 553; ulen: 553; umult: 553; usrc: 553; uspin: 553 × 5; upos: 553 × 5; upath: 553 × 6 × 6; UN: 553 × 6 × 6; UD: 553; rowscale: 4300; rowblock: 4300; stream: 11554435; heads: 13470560; ncols = [864, 832, 832, 832]; rowbits: 4 × 4300; colbits: 4 × 864; colstep: 4 × 864; rowlow: 4 × 4300; rowhead: 4 × 4300; lam = 1.532028203855256; CG: 4 × 6 × 4 × 7 × 16 × 7; cscale: 4 × 6 × 4; GA: 2 × 5 × 9 × 4 × 4 × 7 × 7; TT: 2 × 70 × 9 × 16 × 16; rk: 70; CN1: 2 × 4 × 4 × 6 × 6 × 4 × 4 × 70; CN2: 5 × 4 × 4 × 6 × 4 × 4; DEN = 840; met: 2 × 4 × 7; phi = [0.0, 0.0, 0.0, 1.0, 0.0, -1.0, 0.0, 0.0, 0.0, 0.0, -1.0, 0.0, 1.0, 0.0, 0.0, 0.0]; nm = 127; extent = [26, 54, 37, 10]; jj: 127; stored: 3 × 127 × 6 × 127; mixing: 3 × 127 × 127; density: 3 × 127 × 127; gate: 16 × 16 × 16 × 16.

The calls to `show` printed:

```text
[0.0003208648603043819367835879 +/- 2.62e-14]
[1.532028203855255954479730 +/- 4.63e-25]
[-4.500042635561564811214064 +/- 5.50e-15]
```

## Proof

Comments that start with `-->` or `/->` are Lean's own output: what is new in the first goal and its hypotheses before the next tactic, apart from very long entries. In them, … is a subterm that hasn't changed since that goal or hypothesis was last shown.

```lean
def Facts.letters (h : Facts) := h.1
def Facts.explicit (h : Facts) := h.2.1
def Facts.flip (h : Facts) := h.2.2.1
def Facts.anti (h : Facts) := h.2.2.2.1
def Facts.corner (h : Facts) := h.2.2.2.2.1
def Facts.kills (h : Facts) := h.2.2.2.2.2.1
def Facts.opt (h : Facts) := h.2.2.2.2.2.2.1
def Facts.product (h : Facts) := h.2.2.2.2.2.2.2.1

-- Left out here: 34 repetitive declarations (W0, W1, G0, …, trial).
noncomputable section
namespace SS
open Finset Function

/-- The sequences that are below `d` before `n`, and zero from there on. -/
def box (d : ℕ → ℕ) : ℕ → Finset (ℕ → ℕ)
  | 0 => {0}
  | n+1 => @Finset.image _ _ (Classical.decEq _) (fun p : (ℕ → ℕ) × ℕ => update p.1 n p.2) (box d n ×ˢ range (d n))

lemma mem_box {d : ℕ → ℕ} {n : ℕ} {α : ℕ → ℕ} :
    α ∈ box d n ↔ ∀ x, (x < n → α x < d x) ∧ (n ≤ x → α x = 0) := by
  induction n generalizing α with
  --> ⊢ α ∈ box d 0 ↔ ∀ (x : ℕ), (x < 0 → α x < d x) ∧ (0 ≤ x → α x = 0)
  | zero => simp [box, funext_iff]
  | succ n ih =>
    --> ih : ∀ {α : ℕ → ℕ}, α ∈ box d n ↔ ∀ (x : ℕ), (x < n → α x < d x) ∧ (n ≤ x → α x = 0)
    --> ⊢ α ∈ box d (n + 1) ↔ ∀ (x : ℕ), (x < n + 1 → α x < d x) ∧ (n + 1 ≤ x → α x = 0)
    simp only [box, mem_image, mem_product, mem_range, ih, Prod.exists]
    --> ⊢ (∃ a b, ((∀ (x : ℕ), (x < n → a x < d x) ∧ (n ≤ x → a x = 0)) ∧ b < d n) ∧ update a n b = α) ↔ …
    constructor
    --> ⊢ (∃ a b, ((∀ (x : ℕ), (x < n → a x < d x) ∧ (n ≤ x → a x = 0)) ∧ b < d n) ∧ update a n b = α) → ∀ (x : ℕ), (x < n + 1 → α x < d x) ∧ (n + 1 ≤ x → α x = 0)
    · rintro ⟨β, a, ⟨h, ha⟩, rfl⟩ x
      --> β : ℕ → ℕ;  a : ℕ;  h : ∀ (x : ℕ), (x < n → β x < d x) ∧ (n ≤ x → β x = 0);  ha : a < d n;  x : ℕ
      --> ⊢ (x < n + 1 → update β n a x < d x) ∧ (n + 1 ≤ x → update β n a x = 0)
      have := h x
      --> this : (x < n → β x < d x) ∧ (n ≤ x → β x = 0)
      by_cases hx : x = n
      --> hx : x = n
      · subst hx; /-> ih : ∀ {α : ℕ → ℕ}, α ∈ box d x ↔ ∀ (x_1 : ℕ), (x_1 < x → α x_1 < d x_1) ∧ (x ≤ x_1 → α x_1 = 0);  h : ∀ (x_1 : ℕ), (x_1 < x → β x_1 < d x_1) ∧ (x ≤ x_1 → β x_1 = 0);  ha : a < d x;  this : (x < x → β x < d x) ∧ (x ≤ x → β x = 0)  ⊢ (x < x + 1 → update β x a x < d x) ∧ (x + 1 ≤ x → update β x a x = 0) -/ simp [ha]
      --> hx : ¬x = n
      · rw [update_of_ne hx]; /-> ⊢ (x < n + 1 → β x < d x) ∧ (n + 1 ≤ x → β x = 0) -/ omega
    --> ⊢ (∀ (x : ℕ), …) → ∃ a b, ((∀ (x : ℕ), (x < n → a x < d x) ∧ (n ≤ x → a x = 0)) ∧ b < d n) ∧ update a n b = α
    · intro h
      --> h : ∀ (x : ℕ), (x < n + 1 → α x < d x) ∧ (n + 1 ≤ x → α x = 0)
      refine ⟨update α n 0, α n, ⟨fun x => ?_, (h n).1 (by omega)⟩, by simp⟩
      --> x : ℕ  ⊢ (x < n → update α n 0 x < d x) ∧ (n ≤ x → update α n 0 x = 0)
      have := h x
      --> this : (x < n + 1 → α x < d x) ∧ (n + 1 ≤ x → α x = 0)
      by_cases hx : x = n
      --> hx : x = n
      · subst hx; /-> ih : ∀ {α : ℕ → ℕ}, α ∈ box d x ↔ ∀ (x_1 : ℕ), (x_1 < x → α x_1 < d x_1) ∧ (x ≤ x_1 → α x_1 = 0);  h : ∀ (x_1 : ℕ), (x_1 < x + 1 → α x_1 < d x_1) ∧ (x + 1 ≤ x_1 → α x_1 = 0);  this : (x < x + 1 → α x < d x) ∧ (x + 1 ≤ x → α x = 0)  ⊢ (x < x → update α x 0 x < d x) ∧ (x ≤ x → update α x 0 x = 0) -/ simp
      --> hx : ¬x = n
      · rw [update_of_ne hx]; /-> ⊢ (x < n → α x < d x) ∧ (n ≤ x → α x = 0) -/ omega

lemma sum_box_succ {V : Type} [AddCommMonoid V] (d : ℕ → ℕ) (n : ℕ) (F : (ℕ → ℕ) → V) :
    ∑ α ∈ box d (n+1), F α = ∑ a ∈ range (d n), ∑ α ∈ box d n, F (update α n a) := by
  rw [box, @sum_image _ _ _ _ _ (Classical.decEq _), sum_product, sum_comm]
  --> ⊢ Set.InjOn (fun p => update p.1 n p.2) ↑(box d n ×ˢ range (d n))
  rintro ⟨α, a⟩ h ⟨β, b⟩ h' e
  --> α : ℕ → ℕ;  a : ℕ;  h : (α, a) ∈ ↑(box d n ×ˢ range (d n));  β : ℕ → ℕ;  b : ℕ
  --> h' : (β, b) ∈ ↑(box d n ×ˢ range (d n))
  --> e : (fun p => update p.1 n p.2) (α, a) = (fun p => update p.1 n p.2) (β, b)  ⊢ (α, a) = (β, b)
  simp only [coe_product, Set.mem_prod, mem_coe, mem_box] at h h' e
  --> e : update α n a = update β n b
  --> h : (∀ (x : ℕ), (x < n → α x < d x) ∧ (n ≤ x → α x = 0)) ∧ a ∈ range (d n)
  --> h' : (∀ (x : ℕ), (x < n → β x < d x) ∧ (n ≤ x → β x = 0)) ∧ b ∈ range (d n)
  refine Prod.ext (funext fun x => ?_) (by simpa using congrFun e n)
  --> x : ℕ  ⊢ (α, a).1 x = (β, b).1 x
  by_cases hx : x = n
  --> hx : x = n
  · simp [(h.1 x).2 hx.ge, (h'.1 x).2 hx.ge]
  --> hx : ¬x = n
  · simpa [hx] using congrFun e x

lemma box_zero (d : ℕ → ℕ) : box d 0 = {0} := rfl
attribute [irreducible] box

lemma sum_prefix {V : Type} [AddCommMonoid V] (c : ℕ → ℕ) (n : ℕ) (F : ℕ → V) :
    ∑ m ∈ range (∑ l ∈ range n, c l), F m = ∑ l ∈ range n, ∑ m ∈ range (c l), F (∑ k ∈ range l, c k + m) := by
  induction n with
  | zero => simp
  | succ n ih => rw [sum_range_succ, sum_range_add, ih, sum_range_succ]

lemma exists_prefix (c : ℕ → ℕ) (n m : ℕ) (h : m < ∑ l ∈ range n, c l) :
    ∃ l < n, ∃ k < c l, m = ∑ i ∈ range l, c i + k := by
  induction n with
  | zero => simp at h
  | succ n ih =>
    rw [sum_range_succ] at h
    by_cases h' : m < ∑ l ∈ range n, c l
    · obtain ⟨l, hl, r⟩ := ih h'; exact ⟨l, by omega, r⟩
    · exact ⟨n, by omega, m - ∑ l ∈ range n, c l, by omega, by omega⟩

lemma scongr {V : Type} [AddCommMonoid V] {n : ℕ} {f g : ℕ → V} (h : ∀ i < n, f i = g i) :
    ∑ i ∈ range n, f i = ∑ i ∈ range n, g i := sum_congr rfl fun i hi => h i (mem_range.1 hi)
lemma pcongr {V : Type} [CommMonoid V] {n : ℕ} {f g : ℕ → V} (h : ∀ i < n, f i = g i) :
    ∏ i ∈ range n, f i = ∏ i ∈ range n, g i := prod_congr rfl fun i hi => h i (mem_range.1 hi)

variable {A : Type} [Ring A] [StarRing A] [Algebra ℝ A] [StarModule ℝ A]

def oprod (L : ℕ → A) : ℕ → A
  | 0 => 1
  | n+1 => oprod L n * L n
lemma oprod_z (L : ℕ → A) : oprod L 0 = 1 := rfl
lemma oprod_s (L : ℕ → A) (n : ℕ) : oprod L (n+1) = oprod L n * L n := rfl
attribute [irreducible] oprod

lemma oprod_congr {L K : ℕ → A} {n : ℕ} (h : ∀ x < n, L x = K x) : oprod L n = oprod K n := by
  induction n with
  --> h : ∀ x < 0, L x = K x  ⊢ oprod L 0 = oprod K 0
  | zero => simp [oprod_z]
  --> ih : (∀ x < n, L x = K x) → oprod L n = oprod K n;  h : ∀ x < n + 1, L x = K x
  --> ⊢ oprod L (n + 1) = oprod K (n + 1)
  | succ n ih => rw [oprod_s, oprod_s, ih fun x hx => h x (by omega), h n (by omega)]

lemma oprod_commute {L : ℕ → A} {y : A} {n : ℕ} (h : ∀ x < n, Commute y (L x)) : Commute y (oprod L n) := by
  induction n with
  --> h : ∀ x < 0, Commute y (L x)  ⊢ Commute y (oprod L 0)
  | zero => simp [oprod_z]
  --> ih : (∀ x < n, Commute y (L x)) → Commute y (oprod L n);  h : ∀ x < n + 1, Commute y (L x)
  --> ⊢ Commute y (oprod L (n + 1))
  | succ n ih => rw [oprod_s]; /-> ⊢ Commute y (oprod L n * L n) -/ exact (ih fun x hx => h x (by omega)).mul_right (h n (by omega))

lemma oprod_mul {L K : ℕ → A} {n : ℕ} (h : ∀ x < n, ∀ y < x, Commute (L x) (K y)) :
    oprod L n * oprod K n = oprod (fun x => L x * K x) n := by
  induction n with
  --> h : ∀ x < 0, ∀ y < x, Commute (L x) (K y)  ⊢ oprod L 0 * oprod K 0 = oprod (fun x => L x * K x) 0
  | zero => simp [oprod_z]
  | succ n ih =>
    --> ih : (∀ x < n, ∀ y < x, Commute (L x) (K y)) → oprod L n * oprod K n = oprod (fun x => L x * K x) n
    --> h : ∀ x < n + 1, ∀ y < x, Commute (L x) (K y)
    --> ⊢ oprod L (n + 1) * oprod K (n + 1) = oprod (fun x => L x * K x) (n + 1)
    simp only [oprod_s]
    --> ⊢ oprod L n * L n * (oprod K n * K n) = oprod (fun x => L x * K x) n * (L n * K n)
    rw [← ih fun x hx => h x (by omega), (oprod_commute (h n (by omega))).mul_mul_mul_comm]

lemma oprod_star {L : ℕ → A} {n : ℕ} (h : ∀ x < n, ∀ y < x, Commute (L x) (L y)) :
    star (oprod L n) = oprod (fun x => star (L x)) n := by
  induction n with
  --> h : ∀ x < 0, ∀ y < x, Commute (L x) (L y)  ⊢ star (oprod L 0) = oprod (fun x => star (L x)) 0
  | zero => simp [oprod_z]
  | succ n ih =>
    --> ih : (∀ x < n, ∀ y < x, Commute (L x) (L y)) → star (oprod L n) = oprod (fun x => star (L x)) n
    --> h : ∀ x < n + 1, ∀ y < x, Commute (L x) (L y)
    --> ⊢ star (oprod L (n + 1)) = oprod (fun x => star (L x)) (n + 1)
    simp only [oprod_s]
    --> ⊢ star (oprod L n * L n) = oprod (fun x => star (L x)) n * star (L n)
    rw [← ih fun x hx => h x (by omega), ← (oprod_commute (h n (by omega))).eq, star_mul]

lemma oprod_smul (c : ℕ → ℝ) (L : ℕ → A) (n : ℕ) :
    oprod (fun x => c x • L x) n = (∏ x ∈ range n, c x) • oprod L n := by
  induction n with
  --> ⊢ oprod (fun x => c x • L x) 0 = (∏ x ∈ range 0, c x) • oprod L 0
  | zero => simp [oprod_z]
  --> ih : oprod (fun x => c x • L x) n = (∏ x ∈ range n, c x) • oprod L n
  --> ⊢ oprod (fun x => c x • L x) (n + 1) = (∏ x ∈ range (n + 1), c x) • oprod L (n + 1)
  | succ n ih => rw [oprod_s, oprod_s, ih, prod_range_succ, smul_mul_smul_comm]

lemma oprod_map (θ : A →ₐ[ℝ] A) (L : ℕ → A) (n : ℕ) : θ (oprod L n) = oprod (fun x => θ (L x)) n := by
  induction n with
  --> ⊢ θ (oprod L 0) = oprod (fun x => θ (L x)) 0
  | zero => simp [oprod_z]
  --> ih : θ (oprod L n) = oprod (fun x => θ (L x)) n
  --> ⊢ θ (oprod L (n + 1)) = oprod (fun x => θ (L x)) (n + 1)
  | succ n ih => rw [oprod_s, oprod_s, map_mul, ih]

lemma oprod_zero {L : ℕ → A} {n x : ℕ} (hx : x < n) (h : L x = 0) : oprod L n = 0 := by
  induction n with
  --> hx : x < 0  ⊢ oprod L 0 = 0
  | zero => omega
  | succ n ih =>
    --> ih : x < n → oprod L n = 0;  hx : x < n + 1  ⊢ oprod L (n + 1) = 0
    rw [oprod_s]
    --> ⊢ oprod L n * L n = 0
    by_cases e : x = n
    --> e : x = n
    · simp [← e, h]
    --> e : ¬x = n
    · simp [ih (by omega)]

lemma oprod_list (L : ℕ → A) (n : ℕ) : oprod L n = ((List.range n).map L).prod := by
  induction n with
  --> ⊢ oprod L 0 = (List.map L (List.range 0)).prod
  | zero => simp [oprod_z]
  --> ih : oprod L n = (List.map L (List.range n)).prod
  --> ⊢ oprod L (n + 1) = (List.map L (List.range (n + 1))).prod
  | succ n ih => simp [oprod_s, List.range_succ, ih]

lemma oprod_perm {L : ℕ → A} {n : ℕ} (p : ℕ → ℕ) (hp : ∀ x < n, p x < n) (hi : Injective p)
    (h : ∀ x < n, ∀ y < x, Commute (L x) (L y)) : oprod L n = oprod (fun x => L (p x)) n := by
  have : ((List.range n).map p).Perm (List.range n) :=
    ((List.nodup_range.map hi).subperm (by intro x; simp; grind)).perm_of_length_le (by simp)
  rw [oprod_list, oprod_list]
  --> ⊢ (List.map L (List.range n)).prod = (List.map (fun x => L (p x)) (List.range n)).prod
  refine ((this.symm.map L).prod_eq' ?_).trans (by simp [comp_def])
  --> ⊢ List.Pairwise Commute (List.map L (List.range n))
  rw [List.pairwise_map]
  --> ⊢ List.Pairwise (fun a b => Commute (L a) (L b)) (List.range n)
  exact List.pairwise_lt_range.imp_of_mem fun _ hb hab => (h _ (List.mem_range.1 hb) _ hab).symm

lemma sum_range_mul {V : Type} [AddCommMonoid V] (p d : ℕ) (F : ℕ → V) :
    ∑ c ∈ range (p * d), F c = ∑ a ∈ range d, ∑ c ∈ range p, F (p * a + c) := by
  induction d with
  | zero => simp
  | succ n ih => rw [Nat.mul_succ, sum_range_add, ih, sum_range_succ]

lemma oprod_sum (d : ℕ → ℕ) (L : ℕ → ℕ → A) (n : ℕ) :
    oprod (fun x => ∑ a ∈ range (d x), L x a) n =
      ∑ c ∈ range (∏ x ∈ range n, d x), oprod (fun x => L x (c / (∏ y ∈ range x, d y) % d x)) n := by
  induction n with
  --> ⊢ oprod (fun x => ∑ a ∈ range (d x), L x a) 0 = ∑ c ∈ range (∏ x ∈ range 0, d x), oprod … 0
  | zero => simp [oprod_z]
  | succ n ih =>
    --> ih : oprod (fun x => ∑ a ∈ range (d x), L x a) n = ∑ c ∈ range (∏ x ∈ range n, d x), oprod (fun x => L x ((c / ∏ y ∈ range x, d y) % d x)) n
    --> ⊢ oprod (fun x => ∑ a ∈ range (d x), L x a) (n + 1) = ∑ c ∈ range (∏ x ∈ range (n + 1), d x), oprod … (n + 1)
    rw [oprod_s, ih, prod_range_succ, sum_range_mul, mul_sum]
    --> ⊢ ∑ i ∈ range (d n), (∑ c ∈ range (∏ x ∈ range n, d x), oprod … n) * L n i = ∑ a ∈ range (d n), ∑ c ∈ range (∏ x ∈ range n, d x), oprod (fun x => L x ((((∏ x ∈ range n, d x) * a + c) / ∏ y ∈ range x, d y) % d x)) (n + 1)
    refine scongr fun a ha => ?_
    --> a : ℕ;  ha : a < d n
    --> ⊢ (∑ c ∈ range (∏ x ∈ range n, d x), oprod (fun x => L x ((c / ∏ y ∈ range x, d y) % d x)) n) * L n a = ∑ c ∈ range (∏ x ∈ range n, d x), oprod (fun x => L x ((((∏ x ∈ range n, d x) * a + c) / ∏ y ∈ range x, d y) % d x)) (n + 1)
    rw [sum_mul]
    --> ⊢ ∑ i ∈ range (∏ x ∈ range n, d x), oprod (fun x => L x ((i / ∏ y ∈ range x, d y) % d x)) n * L n a = …
    refine scongr fun c hc => ?_
    --> c : ℕ;  hc : c < ∏ x ∈ range n, d x
    --> ⊢ oprod (fun x => L x ((c / ∏ y ∈ range x, d y) % d x)) n * L n a = …
    rw [oprod_s]
    --> ⊢ … = oprod … n * L n ((((∏ x ∈ range n, d x) * a + c) / ∏ y ∈ range n, d y) % d n)
    congr 1
    --> ⊢ oprod (fun x => L x ((c / ∏ y ∈ range x, d y) % d x)) n = oprod (fun x => L x ((((∏ x ∈ range n, d x) * a + c) / ∏ y ∈ range x, d y) % d x)) n
    · refine oprod_congr fun x hx => ?_
      --> x : ℕ;  hx : x < n
      --> ⊢ L x ((c / ∏ y ∈ range x, d y) % d x) = L x ((((∏ x ∈ range n, d x) * a + c) / ∏ y ∈ range x, d y) % d x)
      obtain ⟨k, hk⟩ : (∏ y ∈ range (x+1), d y) ∣ ∏ y ∈ range n, d y :=
        prod_dvd_prod_of_subset _ _ _ (range_mono hx)
      rw [← Nat.mod_mul_right_div_self, ← Nat.mod_mul_right_div_self, ← prod_range_succ, hk, mul_assoc,
        Nat.mul_add_mod]
    --> ⊢ L n a = L n ((((∏ x ∈ range n, d x) * a + c) / ∏ y ∈ range n, d y) % d n)
    · rw [Nat.mul_add_div (by omega), Nat.div_eq_of_lt hc, add_zero, Nat.mod_eq_of_lt ha]

/-- A positive functional. -/
structure PosFun (A : Type) [Ring A] [StarRing A] [Algebra ℝ A] where
  ω : A →ₗ[ℝ] ℝ
  pos : ∀ a, 0 ≤ ω (star a * a)
  sym : ∀ a, ω (star a) = ω a

lemma PosFun.swap (S : PosFun A) (a b : A) : S.ω (star a * b) = S.ω (star b * a) := by
  rw [← S.sym]; /-> ⊢ S.ω (star (star a * b)) = S.ω (star b * a) -/ simp

lemma PosFun.expand (S : PosFun A) {ι κ : Type} (s : Finset ι) (t : Finset κ) (x : ι → ℝ) (y : κ → ℝ) (v : ι → A) (w : κ → A) :
    S.ω (star (∑ i ∈ s, x i • v i) * ∑ j ∈ t, y j • w j) = ∑ i ∈ s, ∑ j ∈ t, x i * y j * S.ω (star (v i) * w j) := by
  simp only [star_sum, sum_mul_sum, map_sum, star_smul, star_trivial, smul_mul_smul_comm, map_smul, smul_eq_mul]

lemma PosFun.psd (S : PosFun A) {n : ℕ} {X : ℕ → ℕ → ℝ} (h : Numerics.psd n X) {ι : Type} (s : Finset ι) (r : ι → ℕ)
    (hr : ∀ i ∈ s, r i < n) (v : ι → A) : 0 ≤ ∑ i ∈ s, ∑ j ∈ s, X (r i) (r j) * S.ω (star (v i) * v j) := by
  classical
  have key (x : s → ℝ) : 0 ≤ ∑ i : s, ∑ j : s, X (r i) (r j) * (x i * x j) := by
    have e (f : ℕ → ℝ) : ∑ k ∈ range n, (∑ i : s, if r i = k then x i else 0) * f k = ∑ i : s, x i * f (r i) := by
      simp only [sum_mul]; rw [sum_comm]
      --> ⊢ ∑ y, ∑ x_1 ∈ range n, (if r ↑y = x_1 then x y else 0) * f x_1 = ∑ i, x i * f (r ↑i)
      exact sum_congr rfl fun i _ => by simp [hr i i.2]
    have := h fun k => ∑ i : s, if r i = k then x i else 0
    --> this : 0 ≤ ∑ i ∈ range n, ∑ j ∈ range n, (∑ i_1, if r ↑i_1 = i then x i_1 else 0) * X i j * ∑ i, if r ↑i = j then x i else 0
    simp only [mul_assoc, ← mul_sum, mul_comm (X _ _), e] at this ⊢
    --> this : 0 ≤ ∑ i, x i * ∑ i_1, x i_1 * X (r ↑i) (r ↑i_1)
    --> ⊢ 0 ≤ ∑ x_1, x x_1 * ∑ i, x i * X (r ↑x_1) (r ↑i)
    exact this
  have hM : (Matrix.of fun i j : s => S.ω (star (v i) * v j)).PosSemidef := by
    refine .of_dotProduct_mulVec_nonneg (by ext i j; simpa using S.swap _ _) fun x => ?_
    --> x : ↥s → ℝ  ⊢ 0 ≤ star x ⬝ᵥ (Matrix.of fun i j => S.ω (star (v ↑i) * v ↑j)) *ᵥ x
    have := S.pos (∑ i : s, x i • v i)
    --> this : 0 ≤ S.ω (star (∑ i, x i • v ↑i) * ∑ i, x i • v ↑i)
    rw [S.expand] at this
    --> this : 0 ≤ ∑ i, ∑ j, x i * x j * S.ω (star (v ↑i) * v ↑j)
    refine this.trans_eq ?_
    --> ⊢ ∑ i, ∑ j, x i * x j * S.ω (star (v ↑i) * v ↑j) = …
    simp only [dotProduct, Matrix.mulVec, mul_sum]
    --> ⊢ … = ∑ x_1, ∑ i, star x x_1 * (Matrix.of (fun i j => S.ω (star (v ↑i) * v ↑j)) x_1 i * x i)
    exact sum_congr rfl fun i _ => sum_congr rfl fun j _ => by simp; /-> i : ↥s;  x✝¹ : i ∈ univ;  j : ↥s;  x✝ : j ∈ univ  ⊢ x i * x j * S.ω (star (v ↑i) * v ↑j) = x i * (S.ω (star (v ↑i) * v ↑j) * x j) -/ ring
  obtain ⟨m, w, hw⟩ := Matrix.posSemidef_iff_eq_sum_vecMulVec.1 hM
  --> m : ℕ;  w : Fin m → ↥s → ℝ
  --> hw : (Matrix.of fun i j => S.ω (star (v ↑i) * v ↑j)) = ∑ i, Matrix.vecMulVec (w i) (star (w i))
  have e (i j : s) : S.ω (star (v i) * v j) = ∑ k, w k i * w k j := by
    simpa [Matrix.sum_apply, Matrix.vecMulVec_apply] using congrFun (congrFun hw i) j
  simp only [← sum_coe_sort s, e, mul_sum, sum_comm (t := (univ : Finset (Fin m)))]
  --> ⊢ 0 ≤ ∑ y, ∑ x, ∑ x_1, X (r ↑x) (r ↑x_1) * (w y x * w y x_1)
  exact sum_nonneg fun k _ => key _

lemma PosFun.proj (S : PosFun A) {p : A} (h : IsStarProjection p) : 0 ≤ S.ω p := by
  simpa [h.isSelfAdjoint.star_eq, h.isIdempotentElem.eq] using S.pos p

lemma PosFun.bound (S : PosFun A) {a b : A} {c : ℝ} (hc : 0 < c) (h : S.ω (star b * b) ≤ c ^ 2 * S.ω (star a * a)) :
    |S.ω (star a * b)| ≤ c * S.ω (star a * a) := by
  have h1 := S.pos (c • a + b)
  --> h1 : 0 ≤ S.ω (star (c • a + b) * (c • a + b))
  have h2 := S.pos (c • a - b)
  --> h2 : 0 ≤ S.ω (star (c • a - b) * (c • a - b))
  simp only [star_add, star_sub, star_smul, star_trivial, mul_add, add_mul, mul_sub, sub_mul, smul_mul_assoc, mul_smul_comm,
    map_add, map_sub, map_smul, smul_eq_mul, S.swap b a] at h1 h2
  --> h1 : 0 ≤ c * (c * S.ω (star a * a)) + c * S.ω (star a * b) + (c * S.ω (star a * b) + S.ω (star b * b))
  --> h2 : 0 ≤ c * (c * S.ω (star a * a)) - c * S.ω (star a * b) - (c * S.ω (star a * b) - S.ω (star b * b))
  rw [abs_le]
  --> ⊢ -(c * S.ω (star a * a)) ≤ S.ω (star a * b) ∧ S.ω (star a * b) ≤ c * S.ω (star a * a)
  constructor <;> refine le_of_mul_le_mul_left ?_ hc <;> nlinarith

/-- The algebra behind one 9j symbol. -/
lemma ninej_step (Ma Mb Ka Kb Sa Sb Sc Lo : Finset ℕ) (Ko : ℕ → Finset ℕ) (G : ℕ → ℕ → ℝ) (Wa Wb F Wo : ℕ → ℕ → ℕ → ℝ)
    (N : ℕ → ℝ) (G' : ℕ → ℕ → ℕ → ℕ → ℝ) (D : ℕ → ℕ → A) (L : ℕ → A)
    (h : ∀ ka ∈ Ka, ∀ kb ∈ Kb, ∀ c ∈ Sc, ∑ ma ∈ Ma, ∑ a ∈ Sa, Wa ka a ma * ∑ mb ∈ Mb, ∑ b ∈ Sb, Wb kb b mb * (G ma mb * F a b c)
      = ∑ l ∈ Lo, N l * ∑ ko ∈ Ko l, G' l ka kb ko * Wo l ko c) :
    ∑ ma ∈ Ma, ∑ mb ∈ Mb, G ma mb • ∑ ka ∈ Ka, ∑ a ∈ Sa, Wa ka a ma • ∑ kb ∈ Kb, ∑ b ∈ Sb, Wb kb b mb • (D ka kb * ∑ c ∈ Sc, F a b c • L c)
      = ∑ l ∈ Lo, N l • ∑ ko ∈ Ko l, ∑ c ∈ Sc, Wo l ko c • ((∑ ka ∈ Ka, ∑ kb ∈ Kb, G' l ka kb ko • D ka kb) * L c) := by
  simp only [mul_sum, sum_mul, smul_sum, mul_smul_comm, smul_mul_assoc, smul_smul]
  --> ⊢ ∑ x ∈ Ma, ∑ x_1 ∈ Mb, ∑ x_2 ∈ Ka, ∑ x_3 ∈ Sa, ∑ x_4 ∈ Kb, ∑ x_5 ∈ Sb, ∑ x_6 ∈ Sc, (G x x_1 * (Wa x_2 x_3 x * (Wb x_4 x_5 x_1 * F x_3 x_5 x_6))) • (D x_2 x_4 * L x_6) = ∑ x ∈ Lo, ∑ x_1 ∈ Ko x, ∑ x_2 ∈ Sc, ∑ x_3 ∈ Ka, ∑ x_4 ∈ Kb, (N x * (Wo x x_1 x_2 * G' x x_3 x_4 x_1)) • (D x_3 x_4 * L x_2)
  simp only [sum_comm (t := Sc)]
  --> ⊢ ∑ y ∈ Sc, ∑ x ∈ Ma, ∑ x_1 ∈ Mb, ∑ x_2 ∈ Ka, ∑ x_3 ∈ Sa, ∑ x_4 ∈ Kb, ∑ x_5 ∈ Sb, (G x x_1 * (Wa x_2 x_3 x * (Wb x_4 x_5 x_1 * F x_3 x_5 y))) • (D x_2 x_4 * L y) = ∑ y ∈ Sc, ∑ x ∈ Lo, ∑ x_1 ∈ Ko x, ∑ x_2 ∈ Ka, ∑ x_3 ∈ Kb, (N x * (Wo x x_1 y * G' x x_2 x_3 x_1)) • (D x_2 x_3 * L y)
  simp only [sum_comm (t := Kb)]
  --> ⊢ ∑ y ∈ Kb, ∑ x ∈ Sc, ∑ x_1 ∈ Ma, ∑ x_2 ∈ Mb, ∑ x_3 ∈ Ka, ∑ x_4 ∈ Sa, ∑ x_5 ∈ Sb, (G x_1 x_2 * (Wa x_3 x_4 x_1 * (Wb y x_5 x_2 * F x_4 x_5 x))) • (D x_3 y * L x) = ∑ y ∈ Kb, ∑ x ∈ Sc, ∑ x_1 ∈ Lo, ∑ x_2 ∈ Ko x_1, ∑ x_3 ∈ Ka, (N x_1 * (Wo x_1 x_2 x * G' x_1 x_3 y x_2)) • (D x_3 y * L x)
  simp only [sum_comm (t := Ka)]
  --> ⊢ ∑ y ∈ Ka, ∑ x ∈ Kb, ∑ x_1 ∈ Sc, ∑ x_2 ∈ Ma, ∑ x_3 ∈ Mb, ∑ x_4 ∈ Sa, ∑ x_5 ∈ Sb, (G x_2 x_3 * (Wa y x_4 x_2 * (Wb x x_5 x_3 * F x_4 x_5 x_1))) • (D y x * L x_1) = ∑ y ∈ Ka, ∑ x ∈ Kb, ∑ x_1 ∈ Sc, ∑ x_2 ∈ Lo, ∑ x_3 ∈ Ko x_2, (N x_2 * (Wo x_2 x_3 x_1 * G' x_2 y x x_3)) • (D y x * L x_1)
  refine sum_congr rfl fun ka ha => sum_congr rfl fun kb hb => sum_congr rfl fun c hc => ?_
  --> ka : ℕ;  ha : ka ∈ Ka;  kb : ℕ;  hb : kb ∈ Kb;  c : ℕ;  hc : c ∈ Sc
  --> ⊢ ∑ x ∈ Ma, ∑ x_1 ∈ Mb, ∑ x_2 ∈ Sa, ∑ x_3 ∈ Sb, (G x x_1 * (Wa ka x_2 x * (Wb kb x_3 x_1 * F x_2 x_3 c))) • (D ka kb * L c) = ∑ x ∈ Lo, ∑ x_1 ∈ Ko x, (N x * (Wo x x_1 c * G' x ka kb x_1)) • (D ka kb * L c)
  simp only [← sum_smul]
  --> ⊢ (∑ i ∈ Ma, ∑ i_1 ∈ Mb, ∑ i_2 ∈ Sa, ∑ i_3 ∈ Sb, G i i_1 * (Wa ka i_2 i * (Wb kb i_3 i_1 * F i_2 i_3 c))) • (D ka kb * L c) = (∑ i ∈ Lo, ∑ i_1 ∈ Ko i, N i * (Wo i i_1 c * G' i ka kb i_1)) • (D ka kb * L c)
  congr 1
  --> ⊢ ∑ i ∈ Ma, … = ∑ i ∈ Lo, …
  have := h ka ha kb hb c hc
  --> this : ∑ ma ∈ Ma, ∑ a ∈ Sa, Wa ka a ma * ∑ mb ∈ Mb, ∑ b ∈ Sb, Wb kb b mb * (G ma mb * F a b c) = ∑ l ∈ Lo, N l * ∑ ko ∈ Ko l, G' l ka kb ko * Wo l ko c
  simp only [mul_sum, sum_comm (s := Sa) (t := Mb)] at this
  --> this : ∑ x ∈ Ma, ∑ y ∈ Mb, ∑ x_1 ∈ Sa, ∑ i ∈ Sb, Wa ka x_1 x * (Wb kb i y * (G x y * F x_1 i c)) = ∑ x ∈ Lo, ∑ i ∈ Ko x, N x * (G' x ka kb i * Wo x i c)
  refine Eq.trans ?_ (this.trans ?_)
  --> ⊢ … = ∑ x ∈ Ma, ∑ y ∈ Mb, ∑ x_1 ∈ Sa, ∑ i ∈ Sb, Wa ka x_1 x * (Wb kb i y * (G x y * F x_1 i c))
  · exact sum_congr rfl fun _ _ => sum_congr rfl fun _ _ => sum_congr rfl fun _ _ => sum_congr rfl fun _ _ => by ring
  --> ⊢ ∑ x ∈ Lo, ∑ i ∈ Ko x, N x * (G' x ka kb i * Wo x i c) = …
  · exact sum_congr rfl fun _ _ => sum_congr rfl fun _ _ => by ring

end SS
end

/-! ## Operators on a window of dimers -/
noncomputable section
namespace SS
open Finset Function Numerics

variable {A : Type} [Ring A] [StarRing A] [Algebra ℝ A] [StarModule ℝ A]
abbrev M4 := Matrix (Fin 4) (Fin 4) ℝ

lemma sg_eq (n : ℕ) : sg n = (-1) ^ n := by
  rw [sg, neg_one_pow_eq_pow_mod_two]
  rcases Nat.mod_two_eq_zero_or_one n with h | h <;> simp [h]
lemma sg_add (m n : ℕ) : sg (m + n) = sg m * sg n := by simp [sg_eq, pow_add]
@[simp] lemma sg_zero : sg 0 = 1 := by simp [sg]
lemma sg_sq (n : ℕ) : sg n * sg n = 1 := by unfold sg; split_ifs <;> simp
lemma sg_sum (f : ℕ → ℕ) (n : ℕ) : ∏ x ∈ range n, sg (f x) = sg (∑ x ∈ range n, f x) := by
  simp [sg_eq, prod_pow_eq_pow_sum]

/-- Exchanging the two spins of a dimer `f` times. -/
def flp (f : ℕ) : M4 →ₗ[ℝ] M4 where
  toFun B := .of fun i j => sg (f * min i.val 1) * B i j * sg (f * min j.val 1)
  map_add' B C := by ext; simp; /-> i✝ j✝ : Fin 4  ⊢ sg (f * min (↑i✝) 1) * (B i✝ j✝ + C i✝ j✝) * sg (f * min (↑j✝) 1) = sg (f * min (↑i✝) 1) * B i✝ j✝ * sg (f * min (↑j✝) 1) + sg (f * min (↑i✝) 1) * C i✝ j✝ * sg (f * min (↑j✝) 1) -/ ring
  map_smul' c B := by ext; simp; /-> i✝ j✝ : Fin 4  ⊢ sg (f * min (↑i✝) 1) * (c * B i✝ j✝) * sg (f * min (↑j✝) 1) = c * (sg (f * min (↑i✝) 1) * B i✝ j✝ * sg (f * min (↑j✝) 1)) -/ ring
lemma flp_apply (f : ℕ) (B : M4) (i j) : flp f B i j = sg (f * min i.val 1) * B i j * sg (f * min j.val 1) := rfl
lemma flp_zero (B : M4) : flp 0 B = B := by ext; /-> i✝ j✝ : Fin 4  ⊢ (flp 0) B i✝ j✝ = B i✝ j✝ -/ simp [flp_apply]
lemma flp_mul (f : ℕ) (B C : M4) : flp f (star B * C) = star (flp f B) * flp f C := by
  ext i j
  --> i j : Fin 4  ⊢ (flp f) (star B * C) i j = (star ((flp f) B) * (flp f) C) i j
  simp only [flp_apply, Matrix.mul_apply, Matrix.star_apply, star_trivial, mul_sum, sum_mul]
  --> ⊢ ∑ i_1, sg (f * min (↑i) 1) * (B i_1 i * C i_1 j) * sg (f * min (↑j) 1) = ∑ j_1, sg (f * min (↑j_1) 1) * B j_1 i * sg (f * min (↑i) 1) * (sg (f * min (↑j_1) 1) * C j_1 j * sg (f * min (↑j) 1))
  refine sum_congr rfl fun k _ => ?_
  --> k : Fin 4;  x✝ : k ∈ univ
  --> ⊢ sg (f * min (↑i) 1) * (B k i * C k j) * sg (f * min (↑j) 1) = sg (f * min (↑k) 1) * B k i * sg (f * min (↑i) 1) * (sg (f * min (↑k) 1) * C k j * sg (f * min (↑j) 1))
  have := sg_sq (f * min k.val 1)
  --> this : sg (f * min (↑k) 1) * sg (f * min (↑k) 1) = 1
  grind
lemma flp_flp {f g h : ℕ} (e : (f + g) % 2 = h % 2) (B : M4) : flp f (flp g B) = flp h B := by
  have (k : ℕ) : sg (h * k) = sg (f * k) * sg (g * k) := by
    rw [← sg_add, ← add_mul, sg, sg, Nat.mul_mod (f + g), e, ← Nat.mul_mod]
  ext i j; simp only [flp_apply, this]; /-> i j : Fin 4  ⊢ sg (f * min (↑i) 1) * (sg (g * min (↑i) 1) * B i j * sg (g * min (↑j) 1)) * sg (f * min (↑j) 1) = sg (f * min (↑i) 1) * sg (g * min (↑i) 1) * B i j * (sg (f * min (↑j) 1) * sg (g * min (↑j) 1)) -/ ring

def letter (t a : ℕ) : M4 := .of fun i j => LET t a i j
def P0 : M4 := .diagonal fun i => if i = 0 then 1 else 0
def Pb (l : Bool) : M4 := if l then P0 else 1
def sb (l : Bool) : ℝ := if l then -1 else 1
lemma P0_proj : IsStarProjection P0 := by
  constructor
  --> ⊢ IsIdempotentElem P0
  · simp only [IsIdempotentElem, P0, Matrix.diagonal_mul_diagonal]; congr; ext i; /-> i : Fin 4  ⊢ ((if i = 0 then 1 else 0) * if i = 0 then 1 else 0) = if i = 0 then 1 else 0 -/ split_ifs <;> simp
  --> ⊢ IsSelfAdjoint P0
  · simp [IsSelfAdjoint, P0, Matrix.star_eq_conjTranspose]

/-- The part of `B` without creation operators (`l`) or without annihilation operators (`r`). -/
def T (l r : Bool) : M4 →ₗ[ℝ] M4 where
  toFun B := B 0 0 • 1 + Pb l * (B - B 0 0 • 1) * Pb r
  map_add' B C := by simp only [Matrix.add_apply, add_smul, mul_sub, sub_mul, mul_add, add_mul]; /-> ⊢ B 0 0 • 1 + C 0 0 • 1 + (Pb l * B * Pb r + Pb l * C * Pb r - (Pb l * B 0 0 • 1 * Pb r + Pb l * C 0 0 • 1 * Pb r)) = B 0 0 • 1 + (Pb l * B * Pb r - Pb l * B 0 0 • 1 * Pb r) + (C 0 0 • 1 + (Pb l * C * Pb r - Pb l * C 0 0 • 1 * Pb r)) -/ abel
  map_smul' c B := by simp [mul_sub, sub_mul, smul_sub, smul_smul]
lemma T_def (l r) (B : M4) : T l r B = B 0 0 • 1 + Pb l * (B - B 0 0 • 1) * Pb r := rfl
lemma T_apply (l r) (B : M4) (i j) : T l r B i j = if (l ∧ i ≠ 0) ∨ (r ∧ j ≠ 0) then (if i = j then B 0 0 else 0) else B i j := by
  cases l <;> cases r <;> simp [T_def, Pb, P0, Matrix.one_apply] <;> grind
lemma T_one (l r) : T l r 1 = 1 := by simp [T_def]
lemma T_star (l r) (B : M4) : T l r (star B) = star (T r l B) := by
  ext i j; simp only [T_apply, Matrix.star_apply, star_trivial]; /-> i j : Fin 4  ⊢ (if l = true ∧ i ≠ 0 ∨ r = true ∧ j ≠ 0 then if i = j then B 0 0 else 0 else B j i) = if r = true ∧ j ≠ 0 ∨ l = true ∧ i ≠ 0 then if j = i then B 0 0 else 0 else B j i -/ grind
lemma T_flp (l r f) (B : M4) : T l r (flp f B) = flp f (T l r B) := by
  ext i j
  --> i j : Fin 4  ⊢ (T l r) ((flp f) B) i j = (flp f) ((T l r) B) i j
  have := sg_sq (f * min j.val 1)
  --> this : sg (f * min (↑j) 1) * sg (f * min (↑j) 1) = 1
  simp only [T_apply, flp_apply]
  --> ⊢ (if l = true ∧ i ≠ 0 ∨ r = true ∧ j ≠ 0 then if i = j then sg (f * min (↑0) 1) * B 0 0 * sg (f * min (↑0) 1) else 0 else sg (f * min (↑i) 1) * B i j * sg (f * min (↑j) 1)) = (sg (f * min (↑i) 1) * if l = true ∧ i ≠ 0 ∨ r = true ∧ j ≠ 0 then if i = j then B 0 0 else 0 else B i j) * sg (f * min (↑j) 1)
  split_ifs with h e
  --> h : l = true ∧ i ≠ 0 ∨ r = true ∧ j ≠ 0;  e : i = j
  --> ⊢ sg (f * min (↑0) 1) * B 0 0 * sg (f * min (↑0) 1) = sg (f * min (↑i) 1) * B 0 0 * sg (f * min (↑j) 1)
  · subst e; simp; /-> this : sg (f * min (↑i) 1) * sg (f * min (↑i) 1) = 1;  h : l = true ∧ i ≠ 0 ∨ r = true ∧ i ≠ 0  ⊢ B 0 0 = sg (f * min (↑i) 1) * B 0 0 * sg (f * min (↑i) 1) -/ grind
  --> h : l = true ∧ i ≠ 0 ∨ r = true ∧ j ≠ 0;  e : ¬i = j
  --> ⊢ 0 = sg (f * min (↑i) 1) * 0 * sg (f * min (↑j) 1)
  · simp
  --> h : ¬(l = true ∧ i ≠ 0 ∨ r = true ∧ j ≠ 0)
  --> ⊢ sg (f * min (↑i) 1) * B i j * sg (f * min (↑j) 1) = sg (f * min (↑i) 1) * B i j * sg (f * min (↑j) 1)
  · rfl

lemma perm_ge {r x : ℕ} (h : 49 ≤ x) : perm r x = x := by simp [perm, h]
lemma perm_lt : ∀ r < 8, ∀ x < 49, perm r x < 49 := by decide +kernel
lemma perm_zero (x : ℕ) : perm 0 x = x := by simp [perm]; /-> ⊢ x < 49 → 7 * (x / 7) + x % 7 = x -/ omega
lemma perm_four {r : ℕ} (hr : r < 8) (x : ℕ) : perm r (perm r (perm r (perm r x))) = x := by
  by_cases h : x < 49
  --> h : x < 49
  · revert x; revert r; /-> ⊢ ∀ {r : ℕ}, r < 8 → ∀ x < 49, perm r (perm r (perm r (perm r x))) = x -/ decide +kernel
  --> h : ¬x < 49
  · simp [perm_ge (not_lt.1 h)]
lemma perm_inj {r : ℕ} (hr : r < 8) : Injective (perm r) := fun x y h => by rw [← perm_four hr x, h, perm_four hr]
lemma perm_both {r g : ℕ} (hr : r < 8) (hg : g < 4) (x : ℕ) : perm g (perm r x) = perm (both r g) x := by
  by_cases h : x < 49
  --> h : x < 49
  · revert x; revert g; revert r; /-> ⊢ ∀ {r : ℕ}, r < 8 → ∀ {g : ℕ}, g < 4 → ∀ x < 49, perm g (perm r x) = perm (both r g) x -/ decide +kernel
  --> h : ¬x < 49
  · simp [perm_ge (not_lt.1 h)]
lemma both_lt {r g : ℕ} (hr : r < 8) : both r g < 8 := by unfold both; /-> ⊢ r / 4 * 4 + (r / 2 + g / 2) % 2 * 2 + (r + g) % 2 < 8 -/ omega

/-- What the proof needs to know of the lattice: commuting dimers, and a state that has its symmetries. -/
structure Sys (A : Type) [Ring A] [StarRing A] [Algebra ℝ A] extends PosFun A where
  e : ℕ → ℕ → M4 →⋆ₐ[ℝ] A
  comm : ∀ u v u' v', u < 20 → v < 20 → u' < 20 → v' < 20 → (u ≠ u' ∨ v ≠ v') → ∀ B C, Commute (e u v B) (e u' v' C)
  shift : ∀ a b, (a + b) % 2 = 0 → ∃ θ : A →ₐ[ℝ] A, (∀ x, ω (θ x) = ω x) ∧ ∀ u v B, θ (e u v B) = e (u + a) (v + b) B
  turn : ∀ r < nsym, ∀ c < 2, ∃ θ : A →ₐ[ℝ] A, (∀ x, ω (θ x) = ω x) ∧ ∀ x < 49, ∀ B,
    θ (e (perm r x / 7 + c) (perm r x % 7) B) = e (x / 7 + (c + r / 4)) (x % 7) (flp (flips r c (perm r x)) B)

variable (S : Sys A)
def OP (c : ℕ) (F : ℕ → M4) : A := oprod (fun x => S.e (x / 7 + c) (x % 7) (F x)) 49
def act (r c : ℕ) (F : ℕ → M4) (x : ℕ) : M4 := flp (flips r c (perm r x)) (F (perm r x))
/-- The mean of a product, less those of its parts that only create or only annihilate triplets. -/
def Φ (c : ℕ) (F : ℕ → M4) : ℝ := ∑ l, ∑ r, sb l * sb r * S.ω (OP S c fun x => T l r (F x))

lemma wcomm {c : ℕ} (hc : c < 3) (F K : ℕ → M4) : ∀ x < 49, ∀ y < x,
    Commute (S.e (x / 7 + c) (x % 7) (F x)) (S.e (y / 7 + c) (y % 7) (K y)) := by
  intro x hx y hy; /-> x : ℕ;  hx : x < 49;  y : ℕ;  hy : y < x -/ apply S.comm <;> omega
lemma OP_star {c : ℕ} (hc : c < 3) (F : ℕ → M4) : star (OP S c F) = OP S c fun x => star (F x) := by
  simp only [OP, oprod_star (wcomm S hc F F), map_star]
lemma OP_mul {c : ℕ} (hc : c < 3) (F K : ℕ → M4) : star (OP S c F) * OP S c K = OP S c fun x => star (F x) * K x := by
  rw [OP_star S hc, OP, OP, oprod_mul (wcomm S hc _ K)]; /-> ⊢ oprod (fun x => (S.e (x / 7 + c) (x % 7)) (star (F x)) * (S.e (x / 7 + c) (x % 7)) (K x)) 49 = OP S c fun x => star (F x) * K x -/ simp only [OP, map_mul]
lemma OP_congr {c : ℕ} {F K : ℕ → M4} (h : ∀ x < 49, F x = K x) : OP S c F = OP S c K :=
  oprod_congr fun x hx => by rw [h x hx]
lemma OP_turn (h : Facts) {r c : ℕ} (hr : r < nsym) (hc : c < 2) (F : ℕ → M4) :
    S.ω (OP S (c + r / 4) (act r c F)) = S.ω (OP S c F) := by
  have h8 : r < 8 := hr.trans_le h.nsym.2
  obtain ⟨θ, h1, h2⟩ := S.turn r hr c hc
  --> θ : A →ₐ[ℝ] A;  h1 : ∀ (x : A), S.ω (θ x) = S.ω x
  --> h2 : ∀ x < 49, ∀ (B : M4), θ ((S.e (perm r x / 7 + c) (perm r x % 7)) B) = (S.e (x / 7 + (c + r / 4)) (x % 7)) ((flp (flips r c (perm r x))) B)
  rw [← h1 (OP S c F), OP, OP, oprod_perm (perm r) (perm_lt r h8) (perm_inj h8) (wcomm S (c := c) (by omega) F F), oprod_map]
  --> ⊢ S.ω (oprod (fun x => (S.e (x / 7 + (c + r / 4)) (x % 7)) (act r c F x)) 49) = S.ω (oprod (fun x => θ ((S.e (perm r x / 7 + c) (perm r x % 7)) (F (perm r x)))) 49)
  exact congrArg _ (oprod_congr fun x hx => (h2 x hx _).symm)

lemma Φ_congr {c : ℕ} {F K : ℕ → M4} (h : ∀ x < 49, F x = K x) : Φ S c F = Φ S c K :=
  sum_congr rfl fun l _ => sum_congr rfl fun r _ => by rw [OP_congr S fun x hx => congrArg (T l r) (h x hx)]
lemma Φ_turn (h : Facts) {r c : ℕ} (hr : r < nsym) (hc : c < 2) (F : ℕ → M4) : Φ S (c + r / 4) (act r c F) = Φ S c F := by
  refine sum_congr rfl fun l _ => sum_congr rfl fun k _ => ?_
  --> l : Bool;  x✝¹ : l ∈ univ;  k : Bool;  x✝ : k ∈ univ
  --> ⊢ sb l * sb k * S.ω (OP S (c + r / 4) fun x => (T l k) (act r c F x)) = sb l * sb k * S.ω (OP S c fun x => (T l k) (F x))
  rw [← OP_turn S h hr hc]; simp only [act, T_flp]; /-> ⊢ sb l * sb k * S.ω (OP S (c + r / 4) fun x => (flp (flips r c (perm r x))) ((T l k) (F (perm r x)))) = sb l * sb k * S.ω (OP S (c + r / 4) (act r c fun x => (T l k) (F x))) -/ rfl
lemma Φ_smul (c : ℕ) (k : ℕ → ℝ) (F : ℕ → M4) : Φ S c (fun x => k x • F x) = (∏ x ∈ range 49, k x) * Φ S c F := by
  simp only [Φ, OP, map_smul, oprod_smul, Fintype.sum_bool, smul_eq_mul]; ring
lemma Φ_sum (c : ℕ) (d : ℕ → ℕ) (F : ℕ → ℕ → M4) : Φ S c (fun x => ∑ a ∈ range (d x), F x a) =
    ∑ k ∈ range (∏ x ∈ range 49, d x), Φ S c fun x => F x (k / (∏ y ∈ range x, d y) % d x) := by
  simp only [Φ, OP, map_sum, oprod_sum, Fintype.sum_bool, mul_sum, sum_add_distrib]
lemma Φ_star {c : ℕ} (hc : c < 3) (F : ℕ → M4) : Φ S c (fun x => star (F x)) = Φ S c F := by
  simp only [Φ, T_star, ← OP_star S hc, S.sym, Fintype.sum_bool]; ring
lemma Φ_eq (c : ℕ) {F : ℕ → M4} {x y : ℕ} (hx : x < 49) (hy : y < 49) (h1 : ∀ j, F x 0 j = 0) (h2 : ∀ i, F y i 0 = 0) :
    S.ω (OP S c F) = Φ S c F := by
  have a (r) : OP S c (fun x => T true r (F x)) = 0 := oprod_zero hx (by
    --> r : Bool  ⊢ (S.e (x / 7 + c) (x % 7)) ((fun x => (T true r) (F x)) x) = 0
    have : T true r (F x) = 0 := by ext i j; simp only [T_apply, Matrix.zero_apply]; /-> i j : Fin 4  ⊢ (if True ∧ i ≠ 0 ∨ r = true ∧ j ≠ 0 then if i = j then F x 0 0 else 0 else F x i j) = 0 -/ grind
    simp only [this, map_zero])
  have b (l) : OP S c (fun x => T l true (F x)) = 0 := oprod_zero hy (by
    --> l : Bool  ⊢ (S.e (y / 7 + c) (y % 7)) ((fun x => (T l true) (F x)) y) = 0
    have : T l true (F y) = 0 := by ext i j; simp only [T_apply, Matrix.zero_apply]; /-> i j : Fin 4  ⊢ (if l = true ∧ i ≠ 0 ∨ True ∧ j ≠ 0 then if i = j then F y 0 0 else 0 else F y i j) = 0 -/ grind
    simp only [this, map_zero])
  simp only [Φ, Fintype.sum_bool, a, b]
  --> ⊢ S.ω (OP S c F) = sb true * sb true * S.ω 0 + sb true * sb false * S.ω 0 + (sb false * sb true * S.ω 0 + sb false * sb false * S.ω (OP S c fun x => (T false false) (F x)))
  simp [sb, T_def, Pb]

/-! ## Coupling spins one after another -/
def tens (s J α : ℕ → ℕ) : ℕ → ℕ → ℝ
  | 0, _ => 1
  | n+1, m => ∑ k ∈ range (2 * J n + 1), W (J n) (s n) (J (n+1)) k (α n) m * tens s J α n k
lemma tens_z (s J α m) : tens s J α 0 m = 1 := rfl
lemma tens_s (s J α n m) : tens s J α (n+1) m = ∑ k ∈ range (2 * J n + 1), W (J n) (s n) (J (n+1)) k (α n) m * tens s J α n k := rfl
def ch (s J : ℕ → ℕ) (L : ℕ → ℕ → A) : ℕ → ℕ → A
  | 0, _ => 1
  | n+1, m => ∑ k ∈ range (2 * J n + 1), ∑ a ∈ range (2 * s n + 1), W (J n) (s n) (J (n+1)) k a m • (ch s J L n k * L n a)
lemma ch_z (s J) (L : ℕ → ℕ → A) (m) : ch s J L 0 m = 1 := rfl
lemma ch_s (s J) (L : ℕ → ℕ → A) (n m) : ch s J L (n+1) m =
  ∑ k ∈ range (2 * J n + 1), ∑ a ∈ range (2 * s n + 1), W (J n) (s n) (J (n+1)) k a m • (ch s J L n k * L n a) := rfl
attribute [irreducible] tens ch

lemma tens_congr {s J α β : ℕ → ℕ} {n : ℕ} (h : ∀ x < n, α x = β x) (m) : tens s J α n m = tens s J β n m := by
  induction n generalizing m with
  --> h : ∀ x < 0, α x = β x  ⊢ tens s J α 0 m = tens s J β 0 m
  | zero => simp [tens_z]
  --> ih : (∀ x < n, α x = β x) → ∀ (m : ℕ), tens s J α n m = tens s J β n m;  h : ∀ x < n + 1, α x = β x
  --> ⊢ tens s J α (n + 1) m = tens s J β (n + 1) m
  | succ n ih => simp only [tens_s, h n (by omega), ih fun x hx => h x (by omega)]
lemma ch_congr {s J K : ℕ → ℕ} {L : ℕ → ℕ → A} {n : ℕ} (h : ∀ x ≤ n, J x = K x) (m) : ch s J L n m = ch s K L n m := by
  induction n generalizing m with
  --> h : ∀ x ≤ 0, J x = K x  ⊢ ch s J L 0 m = ch s K L 0 m
  | zero => simp [ch_z]
  --> ih : (∀ x ≤ n, J x = K x) → ∀ (m : ℕ), ch s J L n m = ch s K L n m;  h : ∀ x ≤ n + 1, J x = K x
  --> ⊢ ch s J L (n + 1) m = ch s K L (n + 1) m
  | succ n ih => simp only [ch_s, h n (by omega), h (n+1) le_rfl, ih fun x hx => h x (by omega)]
lemma ch_commute {s J : ℕ → ℕ} {L : ℕ → ℕ → A} {y : A} {n : ℕ} (h : ∀ x < n, ∀ a, Commute y (L x a)) (m) : Commute y (ch s J L n m) := by
  induction n generalizing m with
  --> h : ∀ x < 0, ∀ (a : ℕ), Commute y (L x a)  ⊢ Commute y (ch s J L 0 m)
  | zero => simp [ch_z]
  | succ n ih =>
    --> ih : (∀ x < n, ∀ (a : ℕ), Commute y (L x a)) → ∀ (m : ℕ), Commute y (ch s J L n m)
    --> h : ∀ x < n + 1, ∀ (a : ℕ), Commute y (L x a)  ⊢ Commute y (ch s J L (n + 1) m)
    rw [ch_s]
    --> ⊢ Commute y (∑ k ∈ range (2 * J n + 1), ∑ a ∈ range (2 * s n + 1), W (J n) (s n) (J (n + 1)) k a m • (ch s J L n k * L n a))
    exact .sum_right _ _ _ fun k _ => .sum_right _ _ _ fun a _ => ((ih (fun x hx => h x (by omega)) k).mul_right (h n (by omega) a)).smul_right _

section
variable {V V' : Type} [AddCommGroup V] [Module ℝ V] [AddCommGroup V'] [Module ℝ V']
def evn (s J : ℕ → ℕ) (n m : ℕ) (Ψ : (ℕ → ℕ) → V) : V := ∑ α ∈ box (fun x => 2 * s x + 1) n, tens s J α n m • Ψ α
lemma evn_z (s J m) (Ψ : (ℕ → ℕ) → V) : evn s J 0 m Ψ = Ψ 0 := by simp [evn, box_zero, tens_z]
lemma evn_s (s J n m) (Ψ : (ℕ → ℕ) → V) : evn s J (n+1) m Ψ = ∑ k ∈ range (2 * J n + 1), ∑ a ∈ range (2 * s n + 1),
    W (J n) (s n) (J (n+1)) k a m • evn s J n k fun α => Ψ (update α n a) := by
  have this (α : ℕ → ℕ) (a k : ℕ) : tens s J (update α n a) n k = tens s J α n k := tens_congr (fun x hx => update_of_ne hx.ne _ _) k
  rw [evn, sum_box_succ, sum_comm (s := range (2 * J n + 1))]
  --> ⊢ ∑ a ∈ range (2 * s n + 1), ∑ α ∈ box (fun x => 2 * s x + 1) n, tens s J (update α n a) (n + 1) m • Ψ (update α n a) = ∑ y ∈ range (2 * s n + 1), ∑ x ∈ range (2 * J n + 1), W (J n) (s n) (J (n + 1)) x y m • evn s J n x fun α => Ψ (update α n y)
  refine scongr fun a _ => ?_
  --> a : ℕ;  x✝ : a < 2 * s n + 1
  --> ⊢ … = ∑ x ∈ range (2 * J n + 1), W (J n) (s n) (J (n + 1)) x a m • evn s J n x fun α => Ψ (update α n a)
  simp only [tens_s, this, update_self, sum_smul, evn, smul_sum, smul_smul]
  --> ⊢ ∑ x ∈ box (fun x => 2 * s x + 1) n, ∑ i ∈ range (2 * J n + 1), (W (J n) (s n) (J (n + 1)) i a m * tens s J x n i) • Ψ (update x n a) = ∑ x ∈ range (2 * J n + 1), ∑ x_1 ∈ box (fun x => 2 * s x + 1) n, (W (J n) (s n) (J (n + 1)) x a m * tens s J x_1 n x) • Ψ (update x_1 n a)
  exact sum_comm
lemma evn_map (f : V →ₗ[ℝ] V') (s J n m) (Ψ : (ℕ → ℕ) → V) : f (evn s J n m Ψ) = evn s J n m fun α => f (Ψ α) := by simp [evn]
lemma evn_sum {ι : Type} (t : Finset ι) (s J n m) (Ψ : ι → (ℕ → ℕ) → V) :
    evn s J n m (fun α => ∑ i ∈ t, Ψ i α) = ∑ i ∈ t, evn s J n m (Ψ i) := by
  simp only [evn, smul_sum]; /-> ⊢ ∑ x ∈ box (fun x => 2 * s x + 1) n, ∑ x_1 ∈ t, tens s J x n m • Ψ x_1 x = ∑ i ∈ t, ∑ α ∈ box (fun x => 2 * s x + 1) n, tens s J α n m • Ψ i α -/ exact sum_comm
lemma evn_smul (c : ℝ) (s J n m) (Ψ : (ℕ → ℕ) → V) : evn s J n m (fun α => c • Ψ α) = c • evn s J n m Ψ := by
  simp only [evn, smul_sum, smul_comm c]
end
lemma evn_cmul (c : ℝ) (s J n m) (Ψ : (ℕ → ℕ) → ℝ) : evn s J n m (fun α => c * Ψ α) = c * evn s J n m Ψ := evn_smul c s J n m Ψ
lemma evn_mul (y : A) (s J n m) (Ψ : (ℕ → ℕ) → A) : evn s J n m (fun α => Ψ α * y) = evn s J n m Ψ * y := by
  simp only [evn, sum_mul, smul_mul_assoc]

lemma path_top {k i : ℕ} (h : k ≤ i) (seq j μ : ℕ) : path k seq j μ i = j := by rw [path, if_pos h]
lemma cnt_z (seq j : ℕ) : cnt 0 seq j = if j = 0 then 1 else 0 := by rw [cnt]; /-> ⊢ (if 0 = 0 then if j = 0 then 1 else 0 else ∑ l ∈ range 7, if allowed l (spinof seq (0 - 1)) j = 0 then 0 else cnt (0 - 1) seq l) = if j = 0 then 1 else 0 -/ simp
lemma cnt_s (k seq j : ℕ) : cnt (k+1) seq j = ∑ l ∈ range 7, if allowed l (spinof seq k) j = 0 then 0 else cnt k seq l := by
  rw [cnt]; /-> ⊢ (if k + 1 = 0 then if j = 0 then 1 else 0 else ∑ l ∈ range 7, if allowed l (spinof seq (k + 1 - 1)) j = 0 then 0 else cnt (k + 1 - 1) seq l) = … -/ simp
lemma path_off {k seq j l μ i : ℕ} (hl : l < 7) (ha : allowed l (spinof seq k) j ≠ 0) (hμ : μ < cnt k seq l) (hi : i ≤ k) :
    path (k+1) seq j (off seq k j l + μ) i = path k seq l μ i := by
  have mono {a b : ℕ} (h : a ≤ b) : off seq k j a ≤ off seq k j b := sum_le_sum_of_subset (range_mono h)
  have e : off seq k j (l+1) = off seq k j l + cnt k seq l := by simp only [off, sum_range_succ, if_neg ha]
  rw [path, if_neg (by omega), Nat.add_sub_cancel, sum_eq_single_of_mem l (mem_range.2 hl), if_pos (by omega), Nat.add_sub_cancel_left]
  --> ⊢ ∀ b ∈ range 7, b ≠ l → (if off seq k j b ≤ off seq k j l + μ ∧ off seq k j l + μ < off seq k j (b + 1) then path k seq b (off seq k j l + μ - off seq k j b) i else 0) = 0
  intro b _ hb
  --> b : ℕ;  a✝ : b ∈ range 7;  hb : b ≠ l
  refine if_neg ?_
  --> ⊢ ¬(off seq k j b ≤ off seq k j l + μ ∧ off seq k j l + μ < off seq k j (b + 1))
  rcases lt_or_gt_of_ne hb with h | h <;> have := mono (Nat.add_one_le_iff.2 h) <;> omega
lemma path_ok {k seq j μ : ℕ} (hj : j < 7) (hμ : μ < cnt k seq j) : path k seq j μ 0 = 0 ∧ ∀ i, path k seq j μ i < 7 := by
  induction k generalizing j μ with
  --> hμ : μ < cnt 0 seq j  ⊢ path 0 seq j μ 0 = 0 ∧ ∀ (i : ℕ), path 0 seq j μ i < 7
  | zero => simp only [path_top (Nat.zero_le _)]; rw [cnt_z] at hμ; /-> hμ : μ < if j = 0 then 1 else 0  ⊢ j = 0 ∧ ∀ (i : ℕ), j < 7 -/ grind
  | succ k ih =>
    --> ih : ∀ {j μ : ℕ}, j < 7 → μ < cnt k seq j → path k seq j μ 0 = 0 ∧ ∀ (i : ℕ), path k seq j μ i < 7
    --> hμ : μ < cnt (k + 1) seq j  ⊢ path (k + 1) seq j μ 0 = 0 ∧ ∀ (i : ℕ), path (k + 1) seq j μ i < 7
    rw [cnt_s] at hμ
    --> hμ : μ < ∑ l ∈ range 7, if allowed l (spinof seq k) j = 0 then 0 else cnt k seq l
    obtain ⟨l, hl, ν, hν, e⟩ := exists_prefix _ _ _ hμ
    --> l : ℕ;  hl : l < 7;  ν : ℕ;  hν : ν < if allowed l (spinof seq k) j = 0 then 0 else cnt k seq l
    --> e : μ = (∑ i ∈ range l, if allowed i (spinof seq k) j = 0 then 0 else cnt k seq i) + ν
    split_ifs at hν with ha
    --> ha : allowed l (spinof seq k) j = 0;  hν : ν < 0
    · omega
    --> ha : ¬allowed l (spinof seq k) j = 0;  hν : ν < cnt k seq l
    obtain rfl : μ = off seq k j l + ν := e
    --> ⊢ path (k + 1) seq j (off seq k j l + ν) 0 = 0 ∧ ∀ (i : ℕ), path (k + 1) seq j (off seq k j l + ν) i < 7
    refine ⟨by rw [path_off hl ha hν (Nat.zero_le _), (ih hl hν).1], fun i => ?_⟩
    --> i : ℕ
    by_cases hi : i ≤ k
    --> hi : i ≤ k
    · rw [path_off hl ha hν hi]; /-> ⊢ path k seq l ν i < 7 -/ exact (ih hl hν).2 i
    --> hi : ¬i ≤ k
    · rwa [path_top (by omega)]

lemma skip_zero (a b : ℝ) [Decidable (a = 0)] : (if a = 0 then 0 else a * b) = a * b := by split_ifs with h <;> simp [h]

/-- The product of two coupled operators is a sum of coupled operators, with products of 9j symbols as coefficients. -/
lemma recouple (h : Facts) (sa sb so JA JB c : ℕ → ℕ) (seq : ℕ) (L Lc : ℕ → ℕ → A) (hc0 : c 0 = 0) (hA0 : JA 0 = 0) (hB0 : JB 0 = 0) (n : ℕ)
    (hs : ∀ x < n, (c (x+1) = c x ∧ so x = 0 ∧ L x 0 = 1) ∨ (c (x+1) = c x + 1 ∧ so x = spinof seq (c x) ∧ L x = Lc (c x)))
    (hA : ∀ x < n, sa x < 3 ∧ JA x < 4 ∧ JA (x+1) < 4 ∧ allowed (JA x) (sa x) (JA (x+1)) ≠ 0)
    (hB : ∀ x < n, sb x < 3 ∧ JB x < 4 ∧ JB (x+1) < 4 ∧ allowed (JB x) (sb x) (JB (x+1)) ≠ 0) :
    ∀ jo < 7, ∀ mo < 2 * jo + 1, ∑ ma ∈ range (2 * JA n + 1), ∑ mb ∈ range (2 * JB n + 1), G (JA n) (JB n) jo ma mb mo •
      evn sa JA n ma (fun α => evn sb JB n mb fun β => oprod (fun x => ∑ g ∈ range (2 * so x + 1), F (sa x) (sb x) (so x) (α x) (β x) g • L x g) n)
    = ∑ μ ∈ range (cnt (c n) seq jo), (∏ x ∈ range n, NJ (step (JA x) (sa x) (JA (x+1))) (step (JB x) (sb x) (JB (x+1)))
        (path (c n) seq jo μ (c x)) (so x) (path (c n) seq jo μ (c (x+1)))) • ch (spinof seq) (path (c n) seq jo μ) Lc (c n) mo := by
  induction n with
  | zero =>
    --> hs : ∀ x < 0, c (x + 1) = c x ∧ so x = 0 ∧ L x 0 = 1 ∨ c (x + 1) = c x + 1 ∧ so x = spinof seq (c x) ∧ L x = Lc (c x)
    --> hA : ∀ x < 0, sa x < 3 ∧ JA x < 4 ∧ JA (x + 1) < 4 ∧ allowed (JA x) (sa x) (JA (x + 1)) ≠ 0
    --> hB : ∀ x < 0, sb x < 3 ∧ JB x < 4 ∧ JB (x + 1) < 4 ∧ allowed (JB x) (sb x) (JB (x + 1)) ≠ 0
    --> ⊢ ∀ jo < 7, ∀ mo < 2 * jo + 1, (∑ ma ∈ range (2 * JA 0 + 1), ∑ mb ∈ range (2 * JB 0 + 1), G (JA 0) (JB 0) jo ma mb mo • evn sa JA 0 ma fun α => evn sb JB 0 mb fun β => oprod … 0) = ∑ μ ∈ range (cnt (c 0) seq jo), (∏ x ∈ range 0, NJ (step (JA x) (sa x) (JA (x + 1))) (step (JB x) (sb x) (JB (x + 1))) (path (c 0) seq jo μ (c x)) (so x) (path (c 0) seq jo μ (c (x + 1)))) • ch (spinof seq) (path (c 0) seq jo μ) Lc (c 0) mo
    intro jo hjo mo hmo
    --> jo : ℕ;  hjo : jo < 7;  mo : ℕ;  hmo : mo < 2 * jo + 1
    simp only [hc0, hA0, hB0, evn_z, oprod_z, ch_z, cnt_z, mul_zero, zero_add, sum_range_one, h.G0 jo hjo mo hmo, eye]
    --> ⊢ (if jo = 0 then 1 else 0) • 1 = ∑ x ∈ range (if jo = 0 then 1 else 0), (∏ x_1 ∈ range 0, NJ (step (JA x_1) (sa x_1) (JA (x_1 + 1))) (step (JB x_1) (sb x_1) (JB (x_1 + 1))) (path 0 seq jo x (c x_1)) (so x_1) (path 0 seq jo x (c (x_1 + 1)))) • 1
    split_ifs <;> simp
  | succ n ih =>
    --> hs : ∀ x < n + 1, …
    --> hA : ∀ x < n + 1, sa x < 3 ∧ JA x < 4 ∧ JA (x + 1) < 4 ∧ allowed (JA x) (sa x) (JA (x + 1)) ≠ 0
    --> hB : ∀ x < n + 1, sb x < 3 ∧ JB x < 4 ∧ JB (x + 1) < 4 ∧ allowed (JB x) (sb x) (JB (x + 1)) ≠ 0
    --> ⊢ (long)
    intro jo hjo mo hmo
    --> jo : ℕ;  hjo : jo < 7;  mo : ℕ;  hmo : mo < 2 * jo + 1  ⊢ (long)
    replace ih := ih (fun x hx => hs x (by omega)) (fun x hx => hA x (by omega)) (fun x hx => hB x (by omega))
    have mono : ∀ y ≤ n, ∀ x ≤ y, c x ≤ c y := by
      intro y hy x hx
      --> y : ℕ;  hy : y ≤ n;  x : ℕ;  hx : x ≤ y
      induction y, hx using Nat.le_induction with
      --> hy : x ≤ n  ⊢ c x ≤ c x
      | base => rfl
      --> ih : y ≤ n → c x ≤ c y;  hy : y + 1 ≤ n  ⊢ c x ≤ c (y + 1)
      | succ y _ ih => have := ih (by omega); /-> this : c x ≤ c y -/ rcases hs y (by omega) with e | e <;> omega
    obtain ⟨a1, a2, a3, a4⟩ := hA n (by omega)
    --> a1 : sa n < 3;  a2 : JA n < 4;  a3 : JA (n + 1) < 4;  a4 : allowed (JA n) (sa n) (JA (n + 1)) ≠ 0
    --> ⊢ (long)
    obtain ⟨b1, b2, b3, b4⟩ := hB n (by omega)
    --> b1 : sb n < 3;  b2 : JB n < 4;  b3 : JB (n + 1) < 4;  b4 : allowed (JB n) (sb n) (JB (n + 1)) ≠ 0
    --> ⊢ (long)
    have hso : so n < 3 := by rcases hs n (by omega) with e | e <;> rw [e.2.1] <;> first | omega | exact Nat.mod_lt _ (by omega)
    obtain ⟨hD, h9⟩ := (h.ninej jo (by omega) _ a2 _ a1 _ a3 _ b2 _ b1 _ b3 _ hso).resolve_left (by omega)
    --> hD : ND (step (JA n) (sa n) (JA (n + 1))) (step (JB n) (sb n) (JB (n + 1))) (so n) jo ≠ 0  ⊢ (long)
    replace h9 := (h9.resolve_left a4).resolve_left b4 mo hmo
    have up (α β : ℕ → ℕ) (a b : ℕ) : oprod (fun x => ∑ g ∈ range (2 * so x + 1), F (sa x) (sb x) (so x) (update α n a x) (update β n b x) g • L x g) n
        = oprod (fun x => ∑ g ∈ range (2 * so x + 1), F (sa x) (sb x) (so x) (α x) (β x) g • L x g) n :=
      oprod_congr fun x hx => by simp only [update_of_ne hx.ne]
    simp only [evn_s, oprod_s, up, update_self, evn_sum, evn_smul, evn_mul]
    refine (ninej_step _ _ _ _ _ _ _ (range 7) (fun l => range (2 * l + 1)) _ _ _ _ (fun l k g => W l (so n) jo k g mo)
      (fun l => if allowed l (so n) jo = 0 then 0 else NJ (step (JA n) (sa n) (JA (n+1))) (step (JB n) (sb n) (JB (n+1))) l (so n) jo)
      (G (JA n) (JB n)) _ _ ?_).trans ?_
    · intro ka hka kb hkb g hg
      --> ka : ℕ;  hka : ka ∈ range (2 * JA n + 1);  kb : ℕ;  hkb : kb ∈ range (2 * JB n + 1);  g : ℕ
      --> hg : g ∈ range (2 * so n + 1)  ⊢ (long)
      have := h9 ka (mem_range.1 hka) kb (mem_range.1 hkb) g (mem_range.1 hg)
      simp only [skip_zero] at this
      refine mul_left_cancel₀ hD (this.trans ?_)
      rw [mul_sum]
      refine scongr fun l _ => ?_
      --> l : ℕ;  x✝ : l < 7  ⊢ (long)
      split_ifs
      --> h✝ : allowed l (so n) jo = 0
      --> ⊢ 0 = ND (step (JA n) (sa n) (JA (n + 1))) (step (JB n) (sb n) (JB (n + 1))) (so n) jo * (0 * ∑ ko ∈ range (2 * l + 1), G (JA n) (JB n) l ka kb ko * W l (so n) jo ko g mo)
      · simp
      --> h✝ : ¬allowed l (so n) jo = 0
      --> ⊢ NN (step (JA n) (sa n) (JA (n + 1))) (step (JB n) (sb n) (JB (n + 1))) (step l (so n) jo) * ∑ ko ∈ range (2 * l + 1), G (JA n) (JB n) l ka kb ko * W l (so n) jo ko g mo = ND (step (JA n) (sa n) (JA (n + 1))) (step (JB n) (sb n) (JB (n + 1))) (so n) jo * (NJ (step (JA n) (sa n) (JA (n + 1))) (step (JB n) (sb n) (JB (n + 1))) l (so n) jo * ∑ ko ∈ range (2 * l + 1), G (JA n) (JB n) l ka kb ko * W l (so n) jo ko g mo)
      · rw [NJ]; /-> ⊢ … = … * (NN (step (JA n) (sa n) (JA (n + 1))) (step (JB n) (sb n) (JB (n + 1))) (step l (so n) jo) / ND (step (JA n) (sa n) (JA (n + 1))) (step (JB n) (sb n) (JB (n + 1))) (so n) jo * …) -/ field_simp
    rw [scongr fun l hl => congrArg _ (scongr fun k hk => by rw [ih l hl k hk])]
    rcases hs n (by omega) with ⟨e1, e2, e3⟩ | ⟨e1, e2, e3⟩
    --> e1 : c (n + 1) = c n;  e2 : so n = 0;  e3 : L n 0 = 1  ⊢ (long)
    · rw [sum_eq_single_of_mem jo (mem_range.2 hjo) (fun l _ hl => by rw [if_pos (by simp [e2, allowed]; omega), zero_smul]),
        if_neg (by simp [e2, allowed])]
      simp only [e1, e2, mul_zero, zero_add, sum_range_one, e3, mul_one, prod_range_succ, path_top le_rfl]
      rw [sum_eq_single_of_mem mo (mem_range.2 hmo) (fun k hk e => by simp [h.W0 jo hjo k (mem_range.1 hk) mo hmo, eye, e]),
        h.W0 jo hjo mo hmo mo hmo]
      simp [eye, smul_sum, smul_smul, mul_comm]
    --> e1 : c (n + 1) = c n + 1;  e2 : so n = spinof seq (c n);  e3 : L n = Lc (c n)  ⊢ (long)
    · rw [e1, cnt_s, sum_prefix]
      refine scongr fun l hl => ?_
      --> l : ℕ;  hl : l < 7  ⊢ (long)
      by_cases ha : allowed l (spinof seq (c n)) jo = 0
      --> ha : allowed l (spinof seq (c n)) jo = 0  ⊢ (long)
      · simp [e2, ha]
      --> ha : ¬allowed l (spinof seq (c n)) jo = 0  ⊢ (long)
      rw [if_neg ha, if_neg (e2 ▸ ha)]
      simp only [sum_mul, smul_sum, sum_comm (t := range (cnt (c n) seq l))]
      refine scongr fun μ hμ => ?_
      --> μ : ℕ;  hμ : μ < cnt (c n) seq l  ⊢ (long)
      have po (i) (hi : i ≤ c n) := path_off hl ha hμ hi
      --> po : ∀ i ≤ c n, path (c n + 1) seq jo (off seq (c n) jo l + μ) i = path (c n) seq l μ i  ⊢ (long)
      unfold off at po
      --> po : ∀ i ≤ c n, path (c n + 1) seq jo ((∑ l ∈ range l, if allowed l (spinof seq (c n)) jo = 0 then 0 else cnt (c n) seq l) + μ) i = path (c n) seq l μ i
      --> ⊢ (long)
      rw [prod_range_succ, ch_s]
      conv_rhs => rw [pcongr fun x hx => by rw [po _ (mono n le_rfl x hx.le), po _ (mono n le_rfl (x+1) hx)]]
      simp only [ch_congr po, po _ le_rfl, e1, path_top le_rfl, e2, e3, smul_sum, smul_mul_assoc, smul_smul]
      refine scongr fun _ _ => scongr fun _ _ => ?_
      --> x✝² : x✝³ < 2 * l + 1;  x✝ : x✝¹ < 2 * spinof seq (c n) + 1  ⊢ (long)
      module

/-! ## The norm of a coupled operator -/
lemma local_norm (h : Facts) (e : M4 →⋆ₐ[ℝ] A) {l t j : ℕ} (hl : l < 7) (ht : t < 6) (hj : j < 7) (v y : ℕ → A)
    (hy : ∀ m, y m = ∑ k ∈ range (2 * l + 1), ∑ a ∈ range (2 * sp t + 1), W l (sp t) j k a m • (e (letter t a) * v k)) :
    ∑ m ∈ range (2 * j + 1), wt j m * S.ω (star (y m) * y m) ≤ cw l t j ^ 2 * ∑ k ∈ range (2 * l + 1), wt l k * S.ω (star (v k) * v k) := by
  let E (i : ℕ) : M4 := .of fun a b => if a = 0 ∧ b.val = i then 1 else 0
  have h1 (z : A) : S.ω (star z * z) = ∑ i ∈ range 4, S.ω (star (e (E i) * z) * (e (E i) * z)) := by
    have : ∑ i ∈ range 4, star (E i) * E i = 1 := by
      ext a b; simp only [Matrix.sum_apply, Matrix.mul_apply, Fin.sum_univ_four, sum_range_succ]
      --> a b : Fin 4  ⊢ (long)
      fin_cases a <;> fin_cases b <;> simp [E, Matrix.mul_apply]
    rw [← map_sum]; congr 1
    --> ⊢ star z * z = ∑ x ∈ range 4, star (e (E x) * z) * (e (E x) * z)
    calc _ = star z * e (∑ i ∈ range 4, star (E i) * E i) * z := by rw [this, map_one, mul_one]
      _ = _ := by simp only [map_sum, map_mul, map_star, mul_sum, sum_mul, star_mul, mul_assoc]
  have h2 (i) (hi : i < 4) (a) : E i * letter t a = ∑ b ∈ range 4, LET t a i b • E b := by
    ext x y
    --> hy : ∀ (m : ℕ), y✝ m = …;  x y : Fin 4
    --> ⊢ (E i * letter t a) x y = (∑ b ∈ range 4, LET t a i b • E b) x y
    by_cases hx : x = 0 <;> interval_cases i <;> simp [E, Matrix.sum_apply, Matrix.mul_apply, Fin.sum_univ_four, letter, hx]
  let u (x : ℕ) : A := e (E (x % 4)) * v (x / 4)
  have dv (k b : ℕ) (hb : b < 4) : (4 * k + b) / 4 = k ∧ (4 * k + b) % 4 = b := by omega
  have h3 (m i) (hi : i < 4) : e (E i) * y m = ∑ x ∈ range ((2 * l + 1) * 4), BL l t j (x / 4) m i (x % 4) • u x := by
    rw [mul_comm _ 4, sum_range_mul, hy, mul_sum]
    --> ⊢ ∑ i_1 ∈ range (2 * l + 1), e (E i) * ∑ a ∈ range (2 * sp t + 1), W l (sp t) j i_1 a m • (e (letter t a) * v i_1) = ∑ a ∈ range (2 * l + 1), ∑ c ∈ range 4, BL l t j ((4 * a + c) / 4) m i ((4 * a + c) % 4) • u (4 * a + c)
    refine scongr fun k _ => ?_
    --> k : ℕ;  x✝ : k < 2 * l + 1
    --> ⊢ e (E i) * ∑ a ∈ range (2 * sp t + 1), W l (sp t) j k a m • (e (letter t a) * v k) = ∑ c ∈ range 4, BL l t j ((4 * k + c) / 4) m i ((4 * k + c) % 4) • u (4 * k + c)
    simp only [mul_sum, mul_smul_comm, ← mul_assoc, ← map_mul, h2 i hi, map_sum, sum_mul, smul_sum]
    --> ⊢ ∑ x ∈ range (2 * sp t + 1), ∑ x_1 ∈ range 4, W l (sp t) j k x m • (e (LET t x i x_1 • E x_1) * v k) = …
    rw [sum_comm]
    --> ⊢ ∑ y ∈ range 4, ∑ x ∈ range (2 * sp t + 1), W l (sp t) j k x m • (e (LET t x i y • E y) * v k) = …
    refine scongr fun b hb => ?_
    --> b : ℕ;  hb : b < 4
    --> ⊢ ∑ x ∈ range (2 * sp t + 1), W l (sp t) j k x m • (e (LET t x i b • E b) * v k) = BL l t j ((4 * k + b) / 4) m i ((4 * k + b) % 4) • u (4 * k + b)
    simp only [u, dv k b hb, BL, sum_smul, map_smul, smul_mul_assoc, smul_smul]
  have key := S.psd (h.norm l hl t ht j hj).2 (range ((2 * l + 1) * 4)) (fun x => x) (fun i hi => mem_range.1 hi) u
  --> key : 0 ≤ ∑ i ∈ range ((2 * l + 1) * 4), ∑ j_1 ∈ range ((2 * l + 1) * 4), (cw l t j ^ 2 * wt l (i / 4) * eye i j_1 - ∑ m ∈ range (2 * j + 1), ∑ i_1 ∈ range 4, wt j m * (BL l t j (i / 4) m i_1 (i % 4) * BL l t j (j_1 / 4) m i_1 (j_1 % 4))) * S.ω (star (u i) * u j_1)
  simp only [sub_mul, sum_sub_distrib, sub_nonneg] at key
  --> key : ∑ x ∈ range ((2 * l + 1) * 4), ∑ x_1 ∈ range ((2 * l + 1) * 4), (∑ m ∈ range (2 * j + 1), ∑ i ∈ range 4, wt j m * (BL l t j (x / 4) m i (x % 4) * BL l t j (x_1 / 4) m i (x_1 % 4))) * S.ω (star (u x) * u x_1) ≤ ∑ x ∈ range ((2 * l + 1) * 4), ∑ x_1 ∈ range ((2 * l + 1) * 4), cw l t j ^ 2 * wt l (x / 4) * eye x x_1 * S.ω (star (u x) * u x_1)
  refine le_trans (le_of_eq ?_) (key.trans_eq ?_)
  --> ⊢ … = ∑ x ∈ range ((2 * l + 1) * 4), ∑ x_1 ∈ range ((2 * l + 1) * 4), (∑ m ∈ range (2 * j + 1), ∑ i ∈ range 4, wt j m * (BL l t j (x / 4) m i (x % 4) * BL l t j (x_1 / 4) m i (x_1 % 4))) * S.ω (star (u x) * u x_1)
  · simp only [sum_mul, sum_comm (s := range ((2 * l + 1) * 4)) (t := range (2 * j + 1)), sum_comm (s := range ((2 * l + 1) * 4)) (t := range 4)]
    --> ⊢ … = ∑ x ∈ range (2 * j + 1), ∑ y ∈ range 4, ∑ x_1 ∈ range ((2 * l + 1) * 4), ∑ x_2 ∈ range ((2 * l + 1) * 4), wt j x * (BL l t j (x_1 / 4) x y (x_1 % 4) * BL l t j (x_2 / 4) x y (x_2 % 4)) * S.ω (star (u x_1) * u x_2)
    refine scongr fun m _ => ?_
    --> m : ℕ;  x✝ : m < 2 * j + 1
    --> ⊢ wt j m * S.ω (star (y m) * y m) = ∑ y ∈ range 4, ∑ x ∈ range ((2 * l + 1) * 4), ∑ x_1 ∈ range ((2 * l + 1) * 4), wt j m * (BL l t j (x / 4) m y (x % 4) * BL l t j (x_1 / 4) m y (x_1 % 4)) * S.ω (star (u x) * u x_1)
    rw [h1, mul_sum]
    --> ⊢ ∑ i ∈ range 4, wt j m * S.ω (star (e (E i) * y m) * (e (E i) * y m)) = …
    refine scongr fun i hi => ?_
    --> i : ℕ;  hi : i < 4
    --> ⊢ … = ∑ x ∈ range ((2 * l + 1) * 4), ∑ x_1 ∈ range ((2 * l + 1) * 4), wt j m * (BL l t j (x / 4) m i (x % 4) * BL l t j (x_1 / 4) m i (x_1 % 4)) * S.ω (star (u x) * u x_1)
    rw [h3 m i hi, S.expand]; /-> ⊢ wt j m * ∑ i_1 ∈ range ((2 * l + 1) * 4), ∑ j_1 ∈ range ((2 * l + 1) * 4), BL l t j (i_1 / 4) m i (i_1 % 4) * BL l t j (j_1 / 4) m i (j_1 % 4) * S.ω (star (u i_1) * u j_1) = … -/ simp only [mul_sum, mul_assoc]
  --> ⊢ ∑ x ∈ range ((2 * l + 1) * 4), ∑ x_1 ∈ range ((2 * l + 1) * 4), cw l t j ^ 2 * wt l (x / 4) * eye x x_1 * S.ω (star (u x) * u x_1) = …
  · rw [scongr fun x hx => sum_eq_single_of_mem x (mem_range.2 hx) fun y _ hy => by simp [eye, hy.symm], mul_comm _ 4, sum_range_mul, mul_sum]
    --> ⊢ ∑ a ∈ range (2 * l + 1), ∑ c ∈ range 4, cw l t j ^ 2 * wt l ((4 * a + c) / 4) * eye (4 * a + c) (4 * a + c) * S.ω (star (u (4 * a + c)) * u (4 * a + c)) = ∑ i ∈ range (2 * l + 1), cw l t j ^ 2 * (wt l i * S.ω (star (v i) * v i))
    refine scongr fun k _ => ?_
    --> k : ℕ;  x✝ : k < 2 * l + 1
    --> ⊢ ∑ c ∈ range 4, cw l t j ^ 2 * wt l ((4 * k + c) / 4) * eye (4 * k + c) (4 * k + c) * S.ω (star (u (4 * k + c)) * u (4 * k + c)) = cw l t j ^ 2 * (wt l k * S.ω (star (v k) * v k))
    rw [h1 (v k), mul_sum, mul_sum]
    --> ⊢ … = ∑ i ∈ range 4, cw l t j ^ 2 * (wt l k * S.ω (star (e (E i) * v k) * (e (E i) * v k)))
    refine scongr fun b hb => ?_
    --> b : ℕ;  hb : b < 4
    --> ⊢ cw l t j ^ 2 * wt l ((4 * k + b) / 4) * eye (4 * k + b) (4 * k + b) * S.ω (star (u (4 * k + b)) * u (4 * k + b)) = cw l t j ^ 2 * (wt l k * S.ω (star (e (E b) * v k) * (e (E b) * v k)))
    simp only [u, dv k b hb, eye, if_true]; /-> ⊢ cw l t j ^ 2 * wt l k * 1 * … = cw l t j ^ 2 * (wt l k * S.ω (star (e (E b) * v k) * (e (E b) * v k))) -/ ring

lemma ch_bound (h : Facts) (e : ℕ → M4 →⋆ₐ[ℝ] A) (t s J : ℕ → ℕ) (n : ℕ) (hJ : ∀ i, J i < 7) (hJ0 : J 0 = 0) (hJn : J n = 0)
    (ht : ∀ i < n, 0 < t i ∧ t i < 6 ∧ s i = sp (t i)) (hc : ∀ i < n, ∀ k < i, ∀ B C, Commute (e i B) (e k C)) :
    |∑ l, ∑ r, sb l * sb r * S.ω (ch s J (fun i a => e i (T l r (letter (t i) a))) n 0)| ≤
      (∏ i ∈ range n, cw (J i) (t i) (J (i+1))) * ∑ i ∈ range n, S.ω (e i (1 - P0)) := by
  let O := ch s J (fun i a => e i (letter (t i) a))
  let PP (l : Bool) := oprod (fun i => e i (Pb l))
  have cO (i) (hi : i < n) (B m) : Commute (e i B) (O i m) := ch_commute (fun k hk _ => hc i hi k hk _ _) m
  have cP (i) (hi : i < n) (B l) : Commute (e i B) (PP l i) := oprod_commute fun k hk => hc i hi k hk _ _
  have h1 (l r) : ∀ i ≤ n, ∀ m, ch s J (fun i a => e i (T l r (letter (t i) a))) i m = PP l i * O i m * PP r i := by
    intro i hi
    --> i : ℕ;  hi : i ≤ n
    induction i with
    --> hi : 0 ≤ n
    --> ⊢ ∀ (m : ℕ), ch s J (fun i a => (e i) ((T l r) (letter (t i) a))) 0 m = PP l 0 * O 0 m * PP r 0
    | zero => simp [O, PP, ch_z, oprod_z]
    | succ i ih =>
      --> ih : i ≤ n → ∀ (m : ℕ), ch s J (fun i a => (e i) ((T l r) (letter (t i) a))) i m = PP l i * O i m * PP r i
      --> hi : i + 1 ≤ n  ⊢ ∀ (m : ℕ), ch s J … (i + 1) m = PP l (i + 1) * O (i + 1) m * PP r (i + 1)
      intro m
      --> m : ℕ
      rw [show O (i+1) m = _ from ch_s .., ch_s, show PP l (i+1) = PP l i * _ from oprod_s .., show PP r (i+1) = PP r i * _ from oprod_s ..]
      --> ⊢ ∑ k ∈ range (2 * J i + 1), ∑ a ∈ range (2 * s i + 1), W (J i) (s i) (J (i + 1)) k a m • (ch s J … i k * (e i) ((T l r) (letter (t i) a))) = (PP l i * (e i) (Pb l) * ∑ k ∈ range (2 * J i + 1), ∑ a ∈ range (2 * s i + 1), W (J i) (s i) (J (i + 1)) k a m • (ch s J (fun i a => (e i) (letter (t i) a)) i k * (e i) (letter (t i) a))) * (PP r i * (e i) (Pb r))
      simp only [ih (by omega), mul_sum, sum_mul, mul_smul_comm, smul_mul_assoc]
      --> ⊢ ∑ x ∈ range (2 * J i + 1), ∑ x_1 ∈ range (2 * s i + 1), W (J i) (s i) (J (i + 1)) x x_1 m • (PP l i * O i x * PP r i * (e i) ((T l r) (letter (t i) x_1))) = ∑ x ∈ range (2 * J i + 1), ∑ x_1 ∈ range (2 * s i + 1), W (J i) (s i) (J (i + 1)) x x_1 m • (PP l i * (e i) (Pb l) * (ch s J (fun i a => (e i) (letter (t i) a)) i x * (e i) (letter (t i) x_1)) * (PP r i * (e i) (Pb r)))
      refine scongr fun k _ => scongr fun a ha => congrArg _ ?_
      --> k : ℕ;  x✝ : k < 2 * J i + 1;  a : ℕ;  ha : a < 2 * s i + 1
      --> ⊢ PP l i * O i k * PP r i * (e i) ((T l r) (letter (t i) a)) = PP l i * (e i) (Pb l) * (ch s J (fun i a => (e i) (letter (t i) a)) i k * (e i) (letter (t i) a)) * (PP r i * (e i) (Pb r))
      obtain ⟨t1, t2, t3⟩ := ht i hi
      --> t1 : 0 < t i;  t2 : t i < 6;  t3 : s i = sp (t i)
      have := h.letters.2.2.2.2 (t i) (by omega)
      --> this : sp (t i) < 3
      have z : letter (t i) a 0 0 = 0 := (h.corner _ t2 a (by omega)).resolve_left (by omega)
      change _ = _ * (O i k * _) * _
      --> ⊢ … = PP l i * (e i) (Pb l) * (O i k * (e i) (letter (t i) a)) * (PP r i * (e i) (Pb r))
      simp only [T_def, z, zero_smul, zero_add, sub_zero, map_mul, mul_assoc, (cO i hi _ _).left_comm, (cP i hi _ _).left_comm]
  have h2 (X : A) : ∀ i ≤ n, ∑ m ∈ range (2 * J i + 1), wt (J i) m * S.ω (star (O i m * X) * (O i m * X)) ≤
      (∏ i ∈ range i, cw (J i) (t i) (J (i+1))) ^ 2 * S.ω (star X * X) := by
    intro i hi
    --> i : ℕ;  hi : i ≤ n
    induction i with
    --> hi : 0 ≤ n
    --> ⊢ ∑ m ∈ range (2 * J 0 + 1), wt (J 0) m * S.ω (star (O 0 m * X) * (O 0 m * X)) ≤ (∏ i ∈ range 0, cw (J i) (t i) (J (i + 1))) ^ 2 * S.ω (star X * X)
    | zero => simp [O, hJ0, ch_z, h.wt]
    | succ i ih =>
      --> ih : i ≤ n → ∑ m ∈ range (2 * J i + 1), wt (J i) m * S.ω (star (O i m * X) * (O i m * X)) ≤ (∏ i ∈ range i, cw (J i) (t i) (J (i + 1))) ^ 2 * S.ω (star X * X)
      --> hi : i + 1 ≤ n
      --> ⊢ ∑ m ∈ range (2 * J (i + 1) + 1), wt (J (i + 1)) m * S.ω (star (O (i + 1) m * X) * (O (i + 1) m * X)) ≤ (∏ i ∈ range (i + 1), cw (J i) (t i) (J (i + 1))) ^ 2 * S.ω (star X * X)
      obtain ⟨t1, t2, t3⟩ := ht i hi
      --> t1 : 0 < t i;  t2 : t i < 6;  t3 : s i = sp (t i)
      refine (local_norm S h (e i) (hJ i) t2 (hJ (i+1)) (fun k => O i k * X) (fun m => O (i+1) m * X) fun m => ?_).trans ?_
      --> m : ℕ
      --> ⊢ O (i + 1) m * X = ∑ k ∈ range (2 * J i + 1), ∑ a ∈ range (2 * sp (t i) + 1), W (J i) (sp (t i)) (J (i + 1)) k a m • ((e i) (letter (t i) a) * (O i k * X))
      · simp only [← mul_assoc, (cO i hi _ _).eq]
        --> ⊢ O (i + 1) m * X = ∑ x ∈ range (2 * J i + 1), ∑ x_1 ∈ range (2 * sp (t i) + 1), W (J i) (sp (t i)) (J (i + 1)) x x_1 m • (O i x * (e i) (letter (t i) x_1) * X)
        simp only [O, ch_s, t3, sum_mul, smul_mul_assoc]
      --> ⊢ cw (J i) (t i) (J (i + 1)) ^ 2 * ∑ k ∈ range (2 * J i + 1), wt (J i) k * S.ω (star (O i k * X) * (O i k * X)) ≤ …
      · refine (mul_le_mul_of_nonneg_left (ih (by omega)) (sq_nonneg _)).trans_eq ?_
        --> ⊢ cw (J i) (t i) (J (i + 1)) ^ 2 * ((∏ i ∈ range i, cw (J i) (t i) (J (i + 1))) ^ 2 * S.ω (star X * X)) = …
        rw [prod_range_succ]; /-> ⊢ … = ((∏ x ∈ range i, cw (J x) (t x) (J (x + 1))) * cw (J i) (t i) (J (i + 1))) ^ 2 * S.ω (star X * X) -/ ring
  have h3 : ∀ i ≤ n, IsStarProjection (PP true i) ∧ S.ω (1 - PP true i) ≤ ∑ i ∈ range i, S.ω (e i (1 - P0)) := by
    intro i hi
    --> i : ℕ;  hi : i ≤ n
    induction i with
    --> hi : 0 ≤ n
    --> ⊢ IsStarProjection (PP true 0) ∧ S.ω (1 - PP true 0) ≤ ∑ i ∈ range 0, S.ω ((e i) (1 - P0))
    | zero => simp [PP, oprod_z]
    | succ i ih =>
      --> ih : i ≤ n → IsStarProjection (PP true i) ∧ S.ω (1 - PP true i) ≤ ∑ i ∈ range i, S.ω ((e i) (1 - P0))
      --> hi : i + 1 ≤ n
      --> ⊢ IsStarProjection (PP true (i + 1)) ∧ S.ω (1 - PP true (i + 1)) ≤ ∑ i ∈ range (i + 1), S.ω ((e i) (1 - P0))
      obtain ⟨p, q⟩ := ih (by omega)
      --> p : IsStarProjection (PP true i);  q : S.ω (1 - PP true i) ≤ ∑ i ∈ range i, S.ω ((e i) (1 - P0))
      have p' : IsStarProjection (e i P0) := P0_proj.map (e i)
      have c := (cP i hi P0 true).symm
      --> c : Commute (PP true i) ((e i) P0)
      rw [show PP true (i+1) = PP true i * e i P0 from oprod_s .., sum_range_succ]
      --> ⊢ IsStarProjection (PP true i * (e i) P0) ∧ S.ω (1 - PP true i * (e i) P0) ≤ ∑ x ∈ range i, S.ω ((e x) (1 - P0)) + S.ω ((e i) (1 - P0))
      refine ⟨p.mul p' c, ?_⟩
      --> ⊢ S.ω (1 - PP true i * (e i) P0) ≤ ∑ x ∈ range i, S.ω ((e x) (1 - P0)) + S.ω ((e i) (1 - P0))
      have := S.proj (p.one_sub.mul p'.one_sub ((Commute.one_left _).sub_left ((Commute.one_right _).sub_right c)))
      --> this : 0 ≤ S.ω ((1 - PP true i) * (1 - (e i) P0))
      simp only [mul_sub, sub_mul, mul_one, one_mul, map_sub, map_one] at this q ⊢
      --> this : 0 ≤ S.ω 1 - S.ω (PP true i) - (S.ω ((e i) P0) - S.ω (PP true i * (e i) P0))
      --> q : S.ω 1 - S.ω (PP true i) ≤ ∑ x ∈ range i, (S.ω 1 - S.ω ((e x) P0))
      --> ⊢ S.ω 1 - S.ω (PP true i * (e i) P0) ≤ ∑ x ∈ range i, (S.ω 1 - S.ω ((e x) P0)) + (S.ω 1 - S.ω ((e i) P0))
      linarith
  obtain ⟨p, q⟩ := h3 n le_rfl
  --> p : IsStarProjection (PP true n);  q : S.ω (1 - PP true n) ≤ ∑ i ∈ range n, S.ω ((e i) (1 - P0))
  have pf : PP false n = 1 := by simp [PP, Pb, oprod_list]
  have pos : 0 < ∏ i ∈ range n, cw (J i) (t i) (J (i+1)) :=
    prod_pos fun i hi => (h.norm _ (hJ _) _ (ht i (mem_range.1 hi)).2.1 _ (hJ _)).1
  have b := h2 (1 - PP true n) n le_rfl
  --> b : ∑ m ∈ range (2 * J n + 1), wt (J n) m * S.ω (star (O n m * (1 - PP true n)) * (O n m * (1 - PP true n))) ≤ (∏ i ∈ range n, cw (J i) (t i) (J (i + 1))) ^ 2 * S.ω (star (1 - PP true n) * (1 - PP true n))
  rw [hJn, mul_zero, zero_add, sum_range_one, h.wt, one_mul] at b
  --> b : S.ω (star (O n 0 * (1 - PP true n)) * (O n 0 * (1 - PP true n))) ≤ …
  have b := S.bound pos b
  --> b : |S.ω (star (1 - PP true n) * (O n 0 * (1 - PP true n)))| ≤ … * …
  rw [p.one_sub.isSelfAdjoint.star_eq, p.one_sub.isIdempotentElem.eq] at b
  --> b : |S.ω ((1 - PP true n) * (O n 0 * (1 - PP true n)))| ≤ … * S.ω (1 - PP true n)
  refine le_trans (le_of_eq (congrArg _ ?_)) (b.trans (mul_le_mul_of_nonneg_left q pos.le))
  --> ⊢ … = S.ω ((1 - PP true n) * (O n 0 * (1 - PP true n)))
  simp only [h1 _ _ n le_rfl, Fintype.sum_bool, pf]
  --> ⊢ sb true * sb true * S.ω (PP true n * O n 0 * PP true n) + sb true * sb false * S.ω (PP true n * O n 0 * 1) + (sb false * sb true * S.ω (1 * O n 0 * PP true n) + sb false * sb false * S.ω (1 * O n 0 * 1)) = …
  simp [sb, mul_sub, sub_mul, mul_assoc]; /-> ⊢ S.ω (PP true n * (O n 0 * PP true n)) + -S.ω (PP true n * O n 0) + (-S.ω (O n 0 * PP true n) + S.ω (O n 0)) = S.ω (O n 0) - S.ω (PP true n * O n 0) - (S.ω (O n 0 * PP true n) - S.ω (PP true n * (O n 0 * PP true n))) -/ ring

end SS
end

/-! ## The sum of squares -/
noncomputable section
namespace SS
open Finset Function Numerics
attribute [local irreducible] LI ngroups size base copies groupof placeof zp zq zg zd zr gk gt gu gv gseq zk zx zu zv

variable {A : Type} [Ring A] [StarRing A] [Algebra ℝ A] [StarModule ℝ A] (S : Sys A)

lemma TP_zero (p x : ℕ) : TP p 0 x = pattern p x := by rw [TP, perm_zero]
lemma TP_perm (p r x : ℕ) : TP p 0 (perm r x) = TP p r x := TP_zero _ _
lemma TP_both (p : ℕ) {r g : ℕ} (hr : r < 8) (hg : g < 4) (x : ℕ) : TP p g (perm r x) = TP p (both r g) x := by
  rw [TP, TP, perm_both hr hg]
lemma TP_lt (h : Facts) {p r x : ℕ} (hp : p < npat) (hr : r < 8) (hx : x < 49) : TP p r x < 8 :=
  (h.pat p hp).2.2.2 _ (perm_lt r hr x hx)
lemma CN_z (p r : ℕ) : CN p r 0 = 0 := by simp [CN]
lemma CN_s (p r x : ℕ) : CN p r (x+1) = CN p r x + min (TP p r x) 1 := by simp only [CN, sum_range_succ]

def ev {V : Type} [AddCommGroup V] [Module ℝ V] (p r a m : ℕ) (Ψ : (ℕ → ℕ) → V) : V :=
  evn (fun x => sp (TP p r x)) (JW p r a) 49 m Ψ
def ev2 (p r a q s b : ℕ) (Ψ : (ℕ → ℕ) → (ℕ → ℕ) → ℝ) : ℝ := ∑ m ∈ range 3, ev p r a m fun α => ev q s b m fun β => Ψ α β

lemma tens_compress (h : Facts) {p r a : ℕ} (hp : p < npat) (hr : r < 8) (ha : a < mult p) (α : ℕ → ℕ) (code : ℕ)
    (h0 : ∀ x < 49, TP p 0 x = 0 → α x = 0) (h1 : ∀ x < 49, TP p 0 x ≠ 0 → code / 5 ^ CN p 0 x % 5 = α x) {m : ℕ} (hm : m < 3) :
    tens (fun x => sp (TP p r x)) (JW p r a) (fun x => α (perm r x)) 49 m = ctens (uof p r) a code (ulen (uof p r)) m := by
  obtain ⟨-, -, -, i1, i2⟩ := h.image p hp r hr
  --> i1 : CN p r 49 = ulen (uof p r)
  --> i2 : ∀ x < 49, TP p r x = 0 ∨ uspin (uof p r) (CN p r x) = sp (TP p r x) ∧ upos (uof p r) (CN p r x) = CN p 0 (perm r x)
  obtain ⟨-, j1, j2⟩ := h.path p hp r hr a ha
  --> j1 : JW p r a 49 = 1
  --> j2 : ∀ x < 49, JW p r a x < 4 ∧ JW p r a (x + 1) < 4 ∧ allowed (JW p r a x) (sp (TP p r x)) (JW p r a (x + 1)) ≠ 0
  suffices ∀ n ≤ 49, ∀ m < 2 * JW p r a n + 1, tens (fun x => sp (TP p r x)) (JW p r a) (fun x => α (perm r x)) n m = ctens (uof p r) a code (CN p r n) m by
    --> this : ∀ n ≤ 49, ∀ m < 2 * JW p r a n + 1, tens (fun x => sp (TP p r x)) (JW p r a) (fun x => α (perm r x)) n m = ctens (uof p r) a code (CN p r n) m
    rw [this 49 le_rfl m (by omega), i1]
  intro n hn
  --> n : ℕ;  hn : n ≤ 49
  induction n with
  --> hn : 0 ≤ 49
  --> ⊢ ∀ m < 2 * JW p r a 0 + 1, tens (fun x => sp (TP p r x)) (JW p r a) (fun x => α (perm r x)) 0 m = ctens (uof p r) a code (CN p r 0) m
  | zero => intro m _; rw [tens_z, CN_z, ctens]; /-> hm : m✝ < 3;  a✝ : m < 2 * JW p r a 0 + 1  ⊢ 1 = if 0 = 0 then 1 else ∑ h ∈ range (2 * upath (uof p r) a (0 - 1) + 1), if W (upath (uof p r) a (0 - 1)) (uspin (uof p r) (0 - 1)) (upath (uof p r) a 0) h (code / 5 ^ upos (uof p r) (0 - 1) % 5) m = 0 then 0 else W (upath (uof p r) a (0 - 1)) (uspin (uof p r) (0 - 1)) (upath (uof p r) a 0) h (code / 5 ^ upos (uof p r) (0 - 1) % 5) m * ctens (uof p r) a code (0 - 1) h -/ simp
  | succ n ih =>
    --> ih : n ≤ 49 → ∀ m < 2 * JW p r a n + 1, tens (fun x => sp (TP p r x)) (JW p r a) (fun x => α (perm r x)) n m = ctens (uof p r) a code (CN p r n) m
    --> hn : n + 1 ≤ 49
    --> ⊢ ∀ m < 2 * JW p r a (n + 1) + 1, tens (fun x => sp (TP p r x)) (JW p r a) (fun x => α (perm r x)) (n + 1) m = ctens (uof p r) a code (CN p r (n + 1)) m
    intro m hm
    --> hm✝ : m✝ < 3;  hm : m < 2 * JW p r a (n + 1) + 1
    replace ih := ih (by omega)
    --> ih : ∀ m < 2 * JW p r a n + 1, tens (fun x => sp (TP p r x)) (JW p r a) (fun x => α (perm r x)) n m = ctens (uof p r) a code (CN p r n) m
    rw [tens_s]
    --> ⊢ ∑ k ∈ range (2 * JW p r a n + 1), W (JW p r a n) (sp (TP p r n)) (JW p r a (n + 1)) k (α (perm r n)) m * tens (fun x => sp (TP p r x)) (JW p r a) (fun x => α (perm r x)) n k = …
    by_cases e : TP p r n = 0
    --> e : TP p r n = 0
    · have c : CN p r (n+1) = CN p r n := by simp [CN_s, e]
      have j : JW p r a (n+1) = JW p r a n := by simp only [JW, c]
      have := (j2 n hn).1
      --> this : JW p r a n < 4
      rw [j] at hm
      --> hm : m < 2 * JW p r a n + 1
      rw [j, c, e, h.letters.1, h0 _ (perm_lt r hr n hn) (by rwa [TP_perm]),
        sum_eq_single_of_mem m (mem_range.2 hm) (fun k hk e => by simp [h.W0 _ (by omega) k (mem_range.1 hk) m hm, eye, e]),
        h.W0 _ (by omega) m hm m hm, ih m hm]
      --> ⊢ eye m m * ctens (uof p r) a code (CN p r n) m = ctens (uof p r) a code (CN p r n) m
      simp [eye]
    --> e : ¬TP p r n = 0
    · have c : CN p r (n+1) = CN p r n + 1 := by rw [CN_s]; /-> ⊢ CN p r n + min (TP p r n) 1 = CN p r n + 1 -/ omega
      obtain ⟨e1, e2⟩ := (i2 n hn).resolve_left e
      --> e1 : uspin (uof p r) (CN p r n) = sp (TP p r n);  e2 : upos (uof p r) (CN p r n) = CN p 0 (perm r n)
      rw [c, ctens, if_neg (by omega)]
      simp only [Nat.add_sub_cancel, skip_zero, e1, e2, h1 _ (perm_lt r hr n hn) (by rwa [TP_perm])]
      --> ⊢ … = ∑ x ∈ range (2 * upath (uof p r) a (CN p r n) + 1), W (upath (uof p r) a (CN p r n)) (sp (TP p r n)) (upath (uof p r) a (CN p r n + 1)) x (α (perm r n)) m * ctens (uof p r) a code (CN p r n) x
      exact scongr fun k hk => by rw [ih k hk]; /-> k : ℕ;  hk : k < 2 * JW p r a n + 1  ⊢ … * ctens (uof p r) a code (CN p r n) k = W (upath (uof p r) a (CN p r n)) (sp (TP p r n)) (upath (uof p r) a (CN p r n + 1)) k (α (perm r n)) m * ctens (uof p r) a code (CN p r n) k -/ simp only [JW, c]

lemma exists_code (p : ℕ) (α : ℕ → ℕ) (n : ℕ) (h : ∀ x < n, α x < 5) : ∃ code < 5 ^ CN p 0 n,
    (∀ x < n, TP p 0 x ≠ 0 → CN p 0 x < CN p 0 n ∧ code / 5 ^ CN p 0 x % 5 = α x) ∧ ∀ i < CN p 0 n, ∃ x < n, TP p 0 x ≠ 0 ∧ CN p 0 x = i := by
  induction n with
  --> h : ∀ x < 0, α x < 5
  --> ⊢ ∃ code < 5 ^ CN p 0 0, (∀ x < 0, TP p 0 x ≠ 0 → CN p 0 x < CN p 0 0 ∧ code / 5 ^ CN p 0 x % 5 = α x) ∧ ∀ i < CN p 0 0, ∃ x < 0, TP p 0 x ≠ 0 ∧ CN p 0 x = i
  | zero => simp [CN_z]
  | succ n ih =>
    --> ih : (∀ x < n, α x < 5) → ∃ code < 5 ^ CN p 0 n, (∀ x < n, TP p 0 x ≠ 0 → CN p 0 x < CN p 0 n ∧ code / 5 ^ CN p 0 x % 5 = α x) ∧ ∀ i < CN p 0 n, ∃ x < n, TP p 0 x ≠ 0 ∧ CN p 0 x = i
    --> h : ∀ x < n + 1, α x < 5
    --> ⊢ ∃ code < 5 ^ CN p 0 (n + 1), (∀ x < n + 1, TP p 0 x ≠ 0 → CN p 0 x < CN p 0 (n + 1) ∧ code / 5 ^ CN p 0 x % 5 = α x) ∧ ∀ i < CN p 0 (n + 1), ∃ x < n + 1, TP p 0 x ≠ 0 ∧ CN p 0 x = i
    obtain ⟨c, h1, h2, h3⟩ := ih fun x hx => h x (by omega)
    --> c : ℕ;  h1 : c < 5 ^ CN p 0 n
    --> h2 : ∀ x < n, TP p 0 x ≠ 0 → CN p 0 x < CN p 0 n ∧ c / 5 ^ CN p 0 x % 5 = α x
    --> h3 : ∀ i < CN p 0 n, ∃ x < n, TP p 0 x ≠ 0 ∧ CN p 0 x = i
    have h5 := h n (by omega)
    --> h5 : α n < 5
    by_cases e : TP p 0 n = 0
    --> e : TP p 0 n = 0
    · rw [show CN p 0 (n+1) = CN p 0 n by simp [CN_s, e]]
      --> ⊢ ∃ code < 5 ^ CN p 0 n, (∀ x < n + 1, TP p 0 x ≠ 0 → CN p 0 x < CN p 0 n ∧ code / 5 ^ CN p 0 x % 5 = α x) ∧ ∀ i < CN p 0 n, …
      exact ⟨c, h1, fun x hx t => h2 x (by grind) t, fun i hi => (h3 i hi).imp fun x r => ⟨by omega, r.2⟩⟩
    --> e : ¬TP p 0 n = 0
    · rw [show CN p 0 (n+1) = CN p 0 n + 1 by rw [CN_s]; /-> ⊢ CN p 0 n + min (TP p 0 n) 1 = CN p 0 n + 1 -/ omega]
      --> ⊢ ∃ code < 5 ^ (CN p 0 n + 1), (∀ x < n + 1, TP p 0 x ≠ 0 → CN p 0 x < CN p 0 n + 1 ∧ code / 5 ^ CN p 0 x % 5 = α x) ∧ ∀ i < CN p 0 n + 1, …
      refine ⟨5 ^ CN p 0 n * α n + c, by rw [pow_succ]; nlinarith, fun x hx t => ?_, fun i hi => ?_⟩
      --> x : ℕ;  hx : x < n + 1;  t : TP p 0 x ≠ 0
      --> ⊢ CN p 0 x < CN p 0 n + 1 ∧ (5 ^ CN p 0 n * α n + c) / 5 ^ CN p 0 x % 5 = α x
      · by_cases e : x = n
        --> e : x = n
        · subst e
          --> ih : (∀ x_1 < x, α x_1 < 5) → ∃ code < 5 ^ CN p 0 x, (∀ x_1 < x, TP p 0 x_1 ≠ 0 → CN p 0 x_1 < CN p 0 x ∧ code / 5 ^ CN p 0 x_1 % 5 = α x_1) ∧ ∀ i < CN p 0 x, ∃ x_1 < x, TP p 0 x_1 ≠ 0 ∧ CN p 0 x_1 = i
          --> h : ∀ x_1 < x + 1, α x_1 < 5;  h1 : c < 5 ^ CN p 0 x
          --> h2 : ∀ x_1 < x, TP p 0 x_1 ≠ 0 → CN p 0 x_1 < CN p 0 x ∧ c / 5 ^ CN p 0 x_1 % 5 = α x_1
          --> h3 : ∀ i < CN p 0 x, ∃ x_1 < x, TP p 0 x_1 ≠ 0 ∧ CN p 0 x_1 = i;  h5 : α x < 5;  e : ¬TP p 0 x = 0
          --> hx : x < x + 1  ⊢ CN p 0 x < CN p 0 x + 1 ∧ (5 ^ CN p 0 x * α x + c) / 5 ^ CN p 0 x % 5 = α x
          exact ⟨by omega, by rw [Nat.mul_add_div (by omega), Nat.div_eq_of_lt h1]; /-> ⊢ (α x + 0) % 5 = α x -/ omega⟩
        --> e : ¬x = n
        obtain ⟨a, b⟩ := h2 x (by omega) t
        --> a : CN p 0 x < CN p 0 n;  b : c / 5 ^ CN p 0 x % 5 = α x
        obtain ⟨k, hk⟩ := pow_dvd_pow 5 (Nat.add_one_le_iff.2 a)
        --> k : ℕ;  hk : 5 ^ CN p 0 n = 5 ^ (CN p 0 x + 1) * k
        exact ⟨by omega, by rw [← b, ← Nat.mod_mul_right_div_self, ← Nat.mod_mul_right_div_self, ← pow_succ, hk, mul_assoc, Nat.mul_add_mod]⟩
      --> i : ℕ;  hi : i < CN p 0 n + 1
      · by_cases e' : i = CN p 0 n
        --> e' : i = CN p 0 n
        · exact ⟨n, by omega, e, e'.symm⟩
        --> e' : ¬i = CN p 0 n
        exact (h3 i (by omega)).imp fun x r => ⟨by omega, r.2⟩

lemma ev_perm (h : Facts) {p r a m : ℕ} (hp : p < npat) (hr : r < 8) (ha : a < mult p) (hm : m < 3) (Ψ : (ℕ → ℕ) → ℝ) :
    ev p 0 a m (fun α => Ψ fun x => α (perm r x)) = ∑ b ∈ range (mult p), U (uof p r) a b * ev p r b m Ψ := by
  simp only [ev, evn, mul_sum, smul_eq_mul, ← mul_assoc]
  --> ⊢ (∑ x ∈ box (fun x => 2 * sp (TP p 0 x) + 1) 49, tens (fun x => sp (TP p 0 x)) (JW p 0 a) x 49 m * Ψ fun x_1 => x (perm r x_1)) = ∑ x ∈ range (mult p), ∑ x_1 ∈ box (fun x => 2 * sp (TP p r x) + 1) 49, U (uof p r) a x * tens (fun x => sp (TP p r x)) (JW p r x) x_1 49 m * Ψ x_1
  rw [sum_comm]
  --> ⊢ … = ∑ y ∈ …, ∑ x ∈ range (mult p), U (uof p r) a x * tens (fun x => sp (TP p r x)) (JW p r x) y 49 m * Ψ y
  have pl := perm_lt r hr
  --> pl : ∀ x < 49, perm r x < 49
  refine sum_nbij' (fun α x => α (perm r x)) (fun α x => α (perm r (perm r (perm r x)))) ?_ ?_ ?_ ?_ ?_
  --> ⊢ ∀ a ∈ …, (fun x => a (perm r x)) ∈ …
  · simp only [mem_box]
    --> ⊢ ∀ (a : ℕ → ℕ), (∀ (x : ℕ), (x < 49 → a x < 2 * sp (TP p 0 x) + 1) ∧ (49 ≤ x → a x = 0)) → ∀ (x : ℕ), (x < 49 → a (perm r x) < 2 * sp (TP p r x) + 1) ∧ (49 ≤ x → a (perm r x) = 0)
    exact fun α hα x => ⟨fun hx => by simpa only [TP_perm] using (hα _).1 (pl x hx), fun hx => by rw [perm_ge hx, (hα x).2 hx]⟩
  --> ⊢ ∀ a ∈ …, (fun x => a (perm r (perm r (perm r x)))) ∈ box (fun x => 2 * sp (TP p 0 x) + 1) 49
  · simp only [mem_box]
    --> ⊢ ∀ (a : ℕ → ℕ), (∀ (x : ℕ), (x < 49 → a x < 2 * sp (TP p r x) + 1) ∧ (49 ≤ x → a x = 0)) → ∀ (x : ℕ), (x < 49 → a (perm r (perm r (perm r x))) < 2 * sp (TP p 0 x) + 1) ∧ (49 ≤ x → a (perm r (perm r (perm r x))) = 0)
    refine fun α hα x => ⟨fun hx => ?_, fun hx => by simp only [perm_ge hx, (hα x).2 hx]⟩
    --> α : ℕ → ℕ;  hα : ∀ (x : ℕ), (x < 49 → α x < 2 * sp (TP p r x) + 1) ∧ (49 ≤ x → α x = 0);  x : ℕ
    --> hx : x < 49  ⊢ α (perm r (perm r (perm r x))) < 2 * sp (TP p 0 x) + 1
    have := (hα _).1 (pl _ (pl _ (pl x hx)))
    --> this : α (perm r (perm r (perm r x))) < 2 * sp (TP p r (perm r (perm r (perm r x)))) + 1
    rwa [← TP_perm, perm_four hr] at this
  --> ⊢ ∀ a ∈ …, (fun x => (fun x => a (perm r x)) (perm r (perm r (perm r x)))) = a
  · simp [perm_four hr]
  --> ⊢ ∀ a ∈ …, (fun x => (fun x => a (perm r (perm r (perm r x)))) (perm r x)) = a
  · simp [perm_four hr]
  --> ⊢ ∀ a_1 ∈ …, (tens (fun x => sp (TP p 0 x)) (JW p 0 a) a_1 49 m * Ψ fun x => a_1 (perm r x)) = ∑ x ∈ range (mult p), U (uof p r) a x * tens (fun x => sp (TP p r x)) (JW p r x) (fun x => a_1 (perm r x)) 49 m * Ψ fun x => a_1 (perm r x)
  intro α hα
  --> α : ℕ → ℕ;  hα : α ∈ box (fun x => 2 * sp (TP p 0 x) + 1) 49
  --> ⊢ (tens (fun x => sp (TP p 0 x)) (JW p 0 a) α 49 m * Ψ fun x => α (perm r x)) = ∑ x ∈ range (mult p), U (uof p r) a x * tens (fun x => sp (TP p r x)) (JW p r x) (fun x => α (perm r x)) 49 m * Ψ fun x => α (perm r x)
  rw [mem_box] at hα
  --> hα : ∀ (x : ℕ), (x < 49 → α x < 2 * sp (TP p 0 x) + 1) ∧ (49 ≤ x → α x = 0)
  rw [← sum_mul]
  --> ⊢ … = (∑ i ∈ range (mult p), U (uof p r) a i * tens (fun x => sp (TP p r x)) (JW p r i) (fun x => α (perm r x)) 49 m) * Ψ fun x => α (perm r x)
  refine congrArg (· * _) ?_
  --> ⊢ … = ∑ i ∈ range (mult p), …
  obtain ⟨code, c1, c2, c3⟩ := exists_code p α 49 fun x hx => by
    --> x : ℕ;  hx : x < 49  ⊢ α x < 5
    have := (hα x).1 hx; have := h.letters.2.2.2.2 _ (TP_lt h hp (r := 0) (by omega) hx); /-> this✝ : α x < 2 * sp (TP p 0 x) + 1;  this : sp (TP p 0 x) < 3 -/ omega
  --> code : ℕ;  c1 : code < 5 ^ CN p 0 49
  --> c2 : ∀ x < 49, TP p 0 x ≠ 0 → CN p 0 x < CN p 0 49 ∧ code / 5 ^ CN p 0 x % 5 = α x
  --> c3 : ∀ i < CN p 0 49, ∃ x < 49, TP p 0 x ≠ 0 ∧ CN p 0 x = i
  have tc {r a : ℕ} (hr : r < 8) (ha : a < mult p) := tens_compress h hp hr ha α code
    (fun x hx e => by have := (hα x).1 hx; rw [e, h.letters.1] at this; omega) (fun x hx e => (c2 x hx e).2) hm
  --> tc : ∀ {r a : ℕ}, r < 8 → a < mult p → tens (fun x => sp (TP p r x)) (JW p r a) (fun x => α (perm r x)) 49 m = ctens (uof p r) a code (ulen (uof p r)) m
  obtain ⟨i1, i2, i3, -⟩ := h.image p hp r hr
  --> i1 : uof p r < nus;  i2 : usrc (uof p r) = uof p 0;  i3 : umult (uof p r) = mult p
  obtain ⟨-, -, -, i4, i5⟩ := h.image p hp 0 (by omega)
  --> i4 : CN p 0 49 = ulen (uof p 0)
  --> i5 : ∀ x < 49, TP p 0 x = 0 ∨ uspin (uof p 0) (CN p 0 x) = sp (TP p 0 x) ∧ upos (uof p 0) (CN p 0 x) = CN p 0 (perm 0 x)
  obtain ⟨u1, u2⟩ := h.recouple _ i1
  --> u1 : UD (uof p r) ≠ 0
  --> u2 : ∀ code < 5 ^ ulen (usrc (uof p r)), ∑ i ∈ range (ulen (usrc (uof p r))), (code / 5 ^ i % 5 - 2 * uspin (usrc (uof p r)) i) ≠ 0 ∨ ∀ a < umult (uof p r), ∀ m < 3, UD (uof p r) * ctens (usrc (uof p r)) a code (ulen (usrc (uof p r))) m = ∑ b ∈ range (umult (uof p r)), if UN (uof p r) a b = 0 then 0 else UN (uof p r) a b * ctens (uof p r) b code (ulen (uof p r)) m
  rw [i2, i3] at u2
  --> u2 : ∀ code < 5 ^ ulen (uof p 0), ∑ i ∈ range (ulen (uof p 0)), (code / 5 ^ i % 5 - 2 * uspin (uof p 0) i) ≠ 0 ∨ ∀ a < mult p, ∀ m < 3, UD (uof p r) * ctens (uof p 0) a code (ulen (uof p 0)) m = ∑ b ∈ range (mult p), …
  rw [i4] at c1 c3
  --> c1 : code < 5 ^ ulen (uof p 0);  c3 : ∀ i < ulen (uof p 0), ∃ x < 49, TP p 0 x ≠ 0 ∧ CN p 0 x = i
  have := (u2 code c1).resolve_left (not_not.2 (sum_eq_zero fun i hi => by
    --> i : ℕ;  hi : i ∈ range (ulen (uof p 0))  ⊢ code / 5 ^ i % 5 - 2 * uspin (uof p 0) i = 0
    obtain ⟨x, hx, t, rfl⟩ := c3 i (mem_range.1 hi)
    --> x : ℕ;  hx : x < 49;  t : TP p 0 x ≠ 0;  hi : CN p 0 x ∈ range (ulen (uof p 0))
    --> ⊢ code / 5 ^ CN p 0 x % 5 - 2 * uspin (uof p 0) (CN p 0 x) = 0
    rw [(c2 x hx t).2, ((i5 x hx).resolve_left t).1]; have := (hα x).1 hx; omega)) a ha m hm
  --> this : UD (uof p r) * ctens (uof p 0) a code (ulen (uof p 0)) m = ∑ b ∈ range (mult p), if UN (uof p r) a b = 0 then 0 else UN (uof p r) a b * ctens (uof p r) b code (ulen (uof p r)) m
  have t0 := tc (r := 0) (by omega) ha
  --> t0 : tens (fun x => sp (TP p 0 x)) (JW p 0 a) (fun x => α (perm 0 x)) 49 m = ctens (uof p 0) a code (ulen (uof p 0)) m
  simp only [perm_zero, skip_zero] at t0 this
  --> t0 : tens (fun x => sp (TP p 0 x)) (JW p 0 a) (fun x => α x) 49 m = ctens (uof p 0) a code (ulen (uof p 0)) m
  --> this : … = ∑ x ∈ range (mult p), UN (uof p r) a x * ctens (uof p r) x code (ulen (uof p r)) m
  rw [t0]
  --> ⊢ ctens (uof p 0) a code (ulen (uof p 0)) m = …
  refine mul_left_cancel₀ u1 (this.trans ?_)
  --> ⊢ ∑ x ∈ range (mult p), UN (uof p r) a x * ctens (uof p r) x code (ulen (uof p r)) m = UD (uof p r) * …
  rw [mul_sum]
  --> ⊢ … = ∑ i ∈ range (mult p), UD (uof p r) * (U (uof p r) a i * …)
  exact scongr fun b hb => by rw [tc hr hb, U]; /-> b : ℕ;  hb : b < mult p  ⊢ UN (uof p r) a b * ctens (uof p r) b code (ulen (uof p r)) m = UD (uof p r) * (UN (uof p r) a b / UD (uof p r) * ctens (uof p r) b code (ulen (uof p r)) m) -/ field_simp

def Kmat (sa sb o a b : ℕ) : M4 := ∑ g ∈ range (2 * sp o + 1), F sa sb (sp o) a b g • letter o g
def Val (z μ : ℕ) : ℝ := ∑ l, ∑ r, sb l * sb r * S.ω (ch (spinof (gseq z)) (path (gk z) (gseq z) 0 μ)
  (fun i a => S.e (gu z i) (gv z i) (T l r (letter (gt z i) a))) (gk z) 0)
/-- The probability of a triplet on a dimer. -/
def rho (u v : ℕ) : ℝ := S.ω (S.e u v (1 - P0))
lemma rho_nonneg (u v) : 0 ≤ rho S u v := S.proj (P0_proj.one_sub.map (S.e u v))
lemma rho_eq {u v u' v' : ℕ} (h : (u + v) % 2 = (u' + v') % 2) : rho S u v = rho S u' v' := by
  have k (u v a b : ℕ) (h : (a + b) % 2 = 0) : rho S u v = rho S (u + a) (v + b) := by
    obtain ⟨θ, h1, h2⟩ := S.shift a b h
    --> θ : A →ₐ[ℝ] A;  h1 : ∀ (x : A), S.ω (θ x) = S.ω x
    --> h2 : ∀ (u v : ℕ) (B : M4), θ ((S.e u v) B) = (S.e (u + a) (v + b)) B
    rw [rho, rho, ← h2, h1]
  rw [k u v (u' + (u + v) % 2) v' (by omega), k u' v' (u + (u + v) % 2) v (by omega)]
  --> ⊢ rho S (u + (u' + (u + v) % 2)) (v + v') = rho S (u' + (u + (u + v) % 2)) (v' + v)
  congr 1 <;> omega

lemma Val_bound (h : Facts) (hd : 0 < delta) {z μ : ℕ} (hz : z < ngroups) (hμ : μ < cnt (gk z) (gseq z) 0) : |Val S z μ| ≤
    (∏ i ∈ range (gk z), cw (path (gk z) (gseq z) 0 μ i) (gt z i) (path (gk z) (gseq z) 0 μ (i+1))) *
    (max ((∑ i ∈ range (gk z), (1 - (gu z i + gv z i) % 2) : ℕ) : ℝ) ((∑ i ∈ range (gk z), (gu z i + gv z i) % 2 : ℕ) / delta) *
      (rho S 3 3 + delta * rho S 3 4)) := by
  obtain ⟨p1, p2⟩ := path_ok (by omega) hμ
  --> p1 : path (gk z) (gseq z) 0 μ 0 = 0;  p2 : ∀ (i : ℕ), path (gk z) (gseq z) 0 μ i < 7
  have g := h.group z hz
  --> g : ∀ i < gk z, 0 < gt z i ∧ gt z i < 6 ∧ spinof (gseq z) i = sp (gt z i) ∧ gu z i < 20 ∧ gv z i < 20 ∧ ∀ h < i, gu z h ≠ gu z i ∨ gv z h ≠ gv z i
  refine (ch_bound S h (fun i => S.e (gu z i) (gv z i)) (gt z) _ _ (gk z) p2 p1 (path_top le_rfl ..)
    (fun i hi => ⟨(g i hi).1, (g i hi).2.1, (g i hi).2.2.1⟩) fun i hi k hk => ?_).trans
    (mul_le_mul_of_nonneg_left ?_ (prod_nonneg fun i hi => (h.norm _ (p2 _) _ (g i (mem_range.1 hi)).2.1 _ (p2 _)).1.le))
  --> i : ℕ;  hi : i < gk z;  k : ℕ;  hk : k < i
  --> ⊢ ∀ (B C : M4), Commute ((S.e (gu z i) (gv z i)) B) ((S.e (gu z k) (gv z k)) C)
  · obtain ⟨-, -, -, a, b, c⟩ := g i hi
    --> a : gu z i < 20;  b : gv z i < 20;  c : ∀ h < i, gu z h ≠ gu z i ∨ gv z h ≠ gv z i
    obtain ⟨-, -, -, a', b', -⟩ := g k (by omega)
    --> a' : gu z k < 20;  b' : gv z k < 20
    exact S.comm _ _ _ _ a b a' b' ((c k hk).imp Ne.symm Ne.symm)
  --> ⊢ ∑ i ∈ range (gk z), S.ω ((S.e (gu z i) (gv z i)) (1 - P0)) ≤ … * (rho S 3 3 + delta * rho S 3 4)
  · have : ∑ i ∈ range (gk z), S.ω (S.e (gu z i) (gv z i) (1 - P0)) = ((∑ i ∈ range (gk z), (1 - (gu z i + gv z i) % 2) : ℕ) : ℝ) * rho S 3 3
        + (∑ i ∈ range (gk z), (gu z i + gv z i) % 2 : ℕ) / delta * (delta * rho S 3 4) := by
      rw [← mul_assoc, div_mul_cancel₀ _ hd.ne', Nat.cast_sum, Nat.cast_sum, sum_mul, sum_mul, ← sum_add_distrib]
      --> ⊢ … = ∑ x ∈ range (gk z), (↑(1 - (gu z x + gv z x) % 2) * rho S 3 3 + ↑((gu z x + gv z x) % 2) * rho S 3 4)
      refine scongr fun i _ => ?_
      --> i : ℕ;  x✝ : i < gk z
      --> ⊢ … = ↑(1 - (gu z i + gv z i) % 2) * rho S 3 3 + ↑((gu z i + gv z i) % 2) * rho S 3 4
      rw [← rho]
      --> ⊢ rho S (gu z i) (gv z i) = ↑(1 - (gu z i + gv z i) % 2) * rho S 3 3 + ↑((gu z i + gv z i) % 2) * rho S 3 4
      rcases Nat.mod_two_eq_zero_or_one (gu z i + gv z i) with e | e <;> simpa [e] using rho_eq S (by omega)
    rw [this, mul_add]
    --> ⊢ ↑… * rho S 3 3 + … / delta * (delta * rho S 3 4) ≤ max (↑(∑ i ∈ range (gk z), (1 - (gu z i + gv z i) % 2))) (↑(∑ i ∈ range (gk z), (gu z i + gv z i) % 2) / delta) * rho S 3 3 + max (↑(∑ i ∈ range (gk z), (1 - (gu z i + gv z i) % 2))) (↑(∑ i ∈ range (gk z), (gu z i + gv z i) % 2) / delta) * (delta * rho S 3 4)
    exact add_le_add (mul_le_mul_of_nonneg_right (le_max_left _ _) (rho_nonneg ..))
      (mul_le_mul_of_nonneg_right (le_max_right _ _) (mul_nonneg hd.le (rho_nonneg ..)))

lemma zt_fold (z j x : ℕ) : out (zp z j) (zq z j) (zg z j) (zd z j) (perm (zr z j) x) = zt z j x := by rw [zt]
def nine (z j μ a b x : ℕ) : ℝ := NJ (Numerics.ST (zp z j) (zr z j) a x) (Numerics.ST (zq z j) (both (zr z j) (zg z j)) b x)
  (path (gk z) (gseq z) 0 μ (∑ y ∈ range x, min (zt z j y) 1)) (sp (zt z j x)) (path (gk z) (gseq z) 0 μ (∑ y ∈ range (x+1), min (zt z j y) 1))

lemma item_expand (h : Facts) {z j a b : ℕ} (hz : z < ngroups) (hj : j < size z) (ha : a < mult (zp z j)) (hb : b < mult (zq z j)) :
    ev2 (zp z j) (zr z j) a (zq z j) (both (zr z j) (zg z j)) b (fun α β => Φ S (centre (zp z j) + zr z j / 4) fun x =>
      Kmat (sp (TP (zp z j) (zr z j) x)) (sp (TP (zq z j) (both (zr z j) (zg z j)) x)) (zt z j x) (α x) (β x))
    = ∑ μ ∈ range (cnt (gk z) (gseq z) 0), (∏ i ∈ range (zk z j), nine z j μ a b (zx z j i)) * Val S z μ := by
  obtain ⟨hp, hq, hg, -, hr, -⟩ := h.once z hz j hj
  --> hp : zp z j < npat;  hq : zq z j < npat;  hg : zg z j < 4;  hr : zr z j < nsym
  replace hr : zr z j < 8 := hr.trans_le h.nsym.2
  have hs : both (zr z j) (zg z j) < 8 := both_lt hr
  obtain ⟨f, hev, hx⟩ := h.item z hz j hj
  --> f : faults z j = 0;  hev : (zu z j + zv z j) % 2 = 0
  --> hx : ∀ i < zk z j, zx z j i < 49 ∧ ∀ h < i, zx z j h ≠ zx z j i
  simp only [faults, zt_fold, Nat.add_eq_zero_iff, sum_eq_zero_iff, mem_range, ite_eq_left_iff, one_ne_zero, imp_false, not_not, prod_eq_zero_iff] at f
  --> f : ∑ x ∈ range 49, min (zt z j x) 1 = gk z ∧ ∀ i < 49, (¬zt z j i = 0 → gt z (∑ x ∈ range i, min (zt z j x) 1) = zt z j i ∧ gu z (∑ x ∈ range i, min (zt z j x) 1) = i / 7 + (centre (zp z j) + zr z j / 4) + zu z j ∧ gv z (∑ x ∈ range i, min (zt z j x) 1) = i % 7 + zv z j) ∧ (¬((sp (TP (zp z j) (zr z j) i) = 0 ∧ sp (TP (zq z j) (both (zr z j) (zg z j)) i) = 0) ∧ zt z j i = 0) → ∃ a < zk z j, zx z j a = i)
  obtain ⟨f1, f2⟩ := f
  --> f1 : ∑ x ∈ range 49, min (zt z j x) 1 = gk z
  --> f2 : ∀ i < 49, (¬zt z j i = 0 → gt z (∑ x ∈ range i, min (zt z j x) 1) = zt z j i ∧ gu z (∑ x ∈ range i, min (zt z j x) 1) = i / 7 + (centre (zp z j) + zr z j / 4) + zu z j ∧ gv z (∑ x ∈ range i, min (zt z j x) 1) = i % 7 + zv z j) ∧ (¬((sp (TP (zp z j) (zr z j) i) = 0 ∧ sp (TP (zq z j) (both (zr z j) (zg z j)) i) = 0) ∧ zt z j i = 0) → ∃ a < zk z j, zx z j a = i)
  obtain ⟨a0, a1, a2⟩ := h.path _ hp _ hr a ha
  --> a0 : JW (zp z j) (zr z j) a 0 = 0;  a1 : JW (zp z j) (zr z j) a 49 = 1
  --> a2 : ∀ x < 49, JW (zp z j) (zr z j) a x < 4 ∧ JW (zp z j) (zr z j) a (x + 1) < 4 ∧ allowed (JW (zp z j) (zr z j) a x) (sp (TP (zp z j) (zr z j) x)) (JW (zp z j) (zr z j) a (x + 1)) ≠ 0
  obtain ⟨b0, b1, b2⟩ := h.path _ hq _ hs b hb
  --> b0 : JW (zq z j) (both (zr z j) (zg z j)) b 0 = 0;  b1 : JW (zq z j) (both (zr z j) (zg z j)) b 49 = 1
  --> b2 : ∀ x < 49, JW (zq z j) (both (zr z j) (zg z j)) b x < 4 ∧ JW (zq z j) (both (zr z j) (zg z j)) b (x + 1) < 4 ∧ allowed (JW (zq z j) (both (zr z j) (zg z j)) b x) (sp (TP (zq z j) (both (zr z j) (zg z j)) x)) (JW (zq z j) (both (zr z j) (zg z j)) b (x + 1)) ≠ 0
  have pr (μ) (hμ : μ < cnt (gk z) (gseq z) 0) : ∏ i ∈ range (zk z j), nine z j μ a b (zx z j i) = ∏ x ∈ range 49, nine z j μ a b x := by
    refine prod_of_injOn (zx z j) (fun i hi k hk e => ?_) (fun i hi => ?_) (fun x h49 hn => ?_) fun _ _ => rfl
    --> i : ℕ;  hi : i ∈ ↑(range (zk z j));  k : ℕ;  hk : k ∈ ↑(range (zk z j));  e : zx z j i = zx z j k
    --> ⊢ i = k
    · simp only [coe_range, Set.mem_Iio] at hi hk
      --> hi : i < zk z j;  hk : k < zk z j
      have := (hx i hi).2 k; have := (hx k hk).2 i; /-> this✝ : k < i → zx z j k ≠ zx z j i;  this : i < k → zx z j i ≠ zx z j k -/ omega
    --> i : ℕ;  hi : i ∈ ↑(range (zk z j))  ⊢ zx z j i ∈ ↑(range 49)
    · simpa using (hx i (by simpa using hi)).1
    --> x : ℕ;  h49 : x ∈ range 49;  hn : x ∉ zx z j '' ↑(range (zk z j))  ⊢ nine z j μ a b x = 1
    rw [mem_range] at h49
    --> h49 : x < 49
    obtain ⟨⟨e1, e2⟩, e3⟩ := not_not.1 (mt (f2 x h49).2 (by simpa using hn))
    --> e3 : zt z j x = 0;  e1 : sp (TP (zp z j) (zr z j) x) = 0
    --> e2 : sp (TP (zq z j) (both (zr z j) (zg z j)) x) = 0
    obtain ⟨c1, -, c2⟩ := a2 x h49
    --> c1 : JW (zp z j) (zr z j) a x < 4
    --> c2 : allowed (JW (zp z j) (zr z j) a x) (sp (TP (zp z j) (zr z j) x)) (JW (zp z j) (zr z j) a (x + 1)) ≠ 0
    obtain ⟨d1, -, d2⟩ := b2 x h49
    --> d1 : JW (zq z j) (both (zr z j) (zg z j)) b x < 4
    --> d2 : allowed (JW (zq z j) (both (zr z j) (zg z j)) b x) (sp (TP (zq z j) (both (zr z j) (zg z j)) x)) (JW (zq z j) (both (zr z j) (zg z j)) b (x + 1)) ≠ 0
    have same {l k : ℕ} (h : allowed l 0 k ≠ 0) : k = l := by simp [allowed] at h; /-> h : l ≤ k ∧ k ≤ l -/ omega
    rw [e1] at c2; rw [e2] at d2
    --> c2 : allowed (JW (zp z j) (zr z j) a x) 0 (JW (zp z j) (zr z j) a (x + 1)) ≠ 0
    --> d2 : allowed (JW (zq z j) (both (zr z j) (zg z j)) b x) 0 (JW (zq z j) (both (zr z j) (zg z j)) b (x + 1)) ≠ 0
    simp only [nine, Numerics.ST, e1, e2, e3, same c2, same d2, sum_range_succ, Nat.zero_min, add_zero, h.letters.1]
    --> ⊢ NJ (step (JW (zp z j) (zr z j) a x) 0 (JW (zp z j) (zr z j) a x)) (step (JW (zq z j) (both (zr z j) (zg z j)) b x) 0 (JW (zq z j) (both (zr z j) (zg z j)) b x)) (path (gk z) (gseq z) 0 μ (∑ y ∈ range x, min (zt z j y) 1)) 0 (path (gk z) (gseq z) 0 μ (∑ y ∈ range x, min (zt z j y) 1)) = 1
    exact h.idle _ c1 _ d1 _ ((path_ok (by omega) hμ).2 _)
  rw [scongr fun μ hμ => by rw [pr μ hμ]]
  --> ⊢ … = ∑ i ∈ range (cnt (gk z) (gseq z) 0), (∏ x ∈ range 49, nine z j i a b x) * Val S z i
  obtain ⟨θ, t1, t2⟩ := S.shift _ _ hev
  --> θ : A →ₐ[ℝ] A;  t1 : ∀ (x : A), S.ω (θ x) = S.ω x
  --> t2 : ∀ (u v : ℕ) (B : M4), θ ((S.e u v) B) = (S.e (u + zu z j) (v + zv z j)) B
  simp only [ev2, ev, Φ, Val, evn_sum, evn_cmul, mul_sum, sum_comm (s := range _) (t := (univ : Finset Bool))]
  refine sum_congr rfl fun l _ => sum_congr rfl fun r _ => ?_
  --> l : Bool;  x✝¹ : l ∈ univ;  r : Bool;  x✝ : r ∈ univ  ⊢ (long)
  simp only [mul_left_comm _ (sb l * sb r), ← mul_sum]
  refine congrArg _ ?_
  have := congrArg S.ω (recouple h (fun x => sp (TP (zp z j) (zr z j) x)) (fun x => sp (TP (zq z j) (both (zr z j) (zg z j)) x))
    (fun x => sp (zt z j x)) _ _ (fun x => ∑ y ∈ range x, min (zt z j y) 1) (gseq z)
    (fun x g => S.e (x / 7 + (centre (zp z j) + zr z j / 4) + zu z j) (x % 7 + zv z j) (T l r (letter (zt z j x) g)))
    (fun i a => S.e (gu z i) (gv z i) (T l r (letter (gt z i) a))) (by simp) a0 b0 49
    (fun x hx => by
      --> x : ℕ;  hx : x < 49  ⊢ (long)
      simp only [sum_range_succ]
      by_cases e : zt z j x = 0
      --> e : zt z j x = 0  ⊢ (long)
      · have : letter 0 0 = 1 := by ext i k; /-> i k : Fin 4  ⊢ letter 0 0 i k = 1 i k -/ simp [letter, (h.explicit i i.2 k k.2).1, eye, Matrix.one_apply, Fin.ext_iff]
        simp [e, h.letters.1, this, T_one]
      --> e : ¬zt z j x = 0  ⊢ (long)
      · obtain ⟨g1, g2, g3⟩ := (f2 x hx).1 e
        --> g1 : gt z (∑ x ∈ range x, min (zt z j x) 1) = zt z j x
        --> g2 : gu z (∑ x ∈ range x, min (zt z j x) 1) = x / 7 + (centre (zp z j) + zr z j / 4) + zu z j
        --> g3 : gv z (∑ x ∈ range x, min (zt z j x) 1) = x % 7 + zv z j  ⊢ (long)
        have : ∑ y ∈ range (x+1), min (zt z j y) 1 ≤ gk z := f1 ▸ sum_le_sum_of_subset (range_mono hx)
        rw [sum_range_succ] at this
        --> this : ∑ x ∈ range x, min (zt z j x) 1 + min (zt z j x) 1 ≤ gk z  ⊢ (long)
        exact .inr ⟨by omega, by rw [(h.group z hz _ (by omega)).2.2.1, g1], by rw [g1, g2, g3]⟩)
    (fun x hx => ⟨h.letters.2.2.2.2 _ (TP_lt h hp hr hx), a2 x hx⟩) (fun x hx => ⟨h.letters.2.2.2.2 _ (TP_lt h hq hs hx), b2 x hx⟩)
    0 (by omega) 0 (by omega))
  simp only [a1, b1, f1, map_sum, map_smul, smul_eq_mul, evn_map] at this
  refine Eq.trans (scongr fun m hm => ?_) this
  --> m : ℕ;  hm : m < 3  ⊢ (long)
  rw [sum_eq_single_of_mem m (mem_range.2 hm) (fun k hk e => by simp [(h.W1 m hm k (mem_range.1 hk)).2, eye, e.symm]), (h.W1 m hm m hm).2,
    eye, if_pos rfl, one_mul]
  refine congrArg _ (funext fun α => congrArg _ (funext fun β => ?_))
  --> α β : ℕ → ℕ
  --> ⊢ S.ω (OP S (centre (zp z j) + zr z j / 4) fun x => (T l r) (Kmat (sp (TP (zp z j) (zr z j) x)) … (zt z j x) (α x) (β x))) = S.ω (oprod (fun x => ∑ g ∈ range (2 * sp (zt z j x) + 1), F (sp (TP (zp z j) (zr z j) x)) (sp (TP (zq z j) (both (zr z j) (zg z j)) x)) (sp (zt z j x)) (α x) (β x) g • (S.e (x / 7 + (centre (zp z j) + zr z j / 4) + zu z j) (x % 7 + zv z j)) ((T l r) (letter (zt z j x) g))) 49)
  rw [← t1]
  simp only [OP, oprod_map, t2]
  simp only [Kmat, map_sum, map_smul]

lemma flp_letter (h : Facts) {t a : ℕ} (ht : t < 8) (ha : a < 2 * sp t + 1) (r c x : ℕ) :
    flp (flips r c x) (letter t a) = sg (flips r c x * isodd t) • letter t a := by
  have := h.letters.2.2.2.2 t ht
  --> this : sp t < 3
  obtain e | e : flips r c x = 0 ∨ flips r c x = 1 := by unfold flips; /-> ⊢ (if (x / 7 + x % 7 + c) % 2 = 0 then r % 2 else r / 2 % 2) = 0 ∨ (if (x / 7 + x % 7 + c) % 2 = 0 then r % 2 else r / 2 % 2) = 1 -/ split_ifs <;> omega
  · simp [e, flp_zero]
  · ext i j; /-> i j : Fin 4  ⊢ (flp (flips r c x)) (letter t a) i j = (sg (flips r c x * isodd t) • letter t a) i j -/ simpa [e, flp_apply, letter] using h.flip t ht a (by omega) i i.2 j j.2

lemma digit_eq (p q g d x : ℕ) : digit p q g d x = d / (∏ y ∈ range x, nopt (TP p 0 y) (TP q g y)) % nopt (TP p 0 x) (TP q g x) := by
  unfold digit nout; /-> ⊢ (if nopt (TP p 0 x) (TP q g x) = 1 then 0 else …) = (d / ∏ y ∈ range x, nopt (TP p 0 y) (TP q g y)) % nopt (TP p 0 x) (TP q g x) -/ split_ifs with h <;> simp [*, Nat.mod_one]
lemma out_lt (h : Facts) {p q g d x : ℕ} (hp : p < npat) (hq : q < npat) (hg : g < 4) (hd : d < nout p q g 49) (hx : x < 49) : out p q g d x < 6 := by
  refine h.opt _ (TP_lt h hp (by omega) hx) _ (TP_lt h hq (by omega) hx) _ ?_
  --> ⊢ digit p q g d x < nopt (TP p 0 x) (TP q g x)
  rw [digit_eq]
  --> ⊢ (d / ∏ y ∈ range x, nopt (TP p 0 y) (TP q g y)) % nopt (TP p 0 x) (TP q g x) < nopt (TP p 0 x) (TP q g x)
  refine Nat.mod_lt _ (Nat.pos_of_ne_zero fun e => ?_)
  --> e : nopt (TP p 0 x) (TP q g x) = 0  ⊢ False
  rw [nout, prod_eq_zero (mem_range.2 hx) e] at hd; /-> hd : d < 0 -/ omega

def Item (p q g d a b : ℕ) : ℝ := ev2 p 0 a q 0 b fun α β => Φ S (centre p) fun x =>
  Kmat (sp (TP p 0 x)) (sp (TP q g x)) (out p q g d x) (α x) (β (perm g x))

lemma Item_odd (h : Facts) {p q g d : ℕ} (hp : p < npat) (hq : q < npat) (hg : g < 4) (hd : d < nout p q g 49) (ho : parity p q g d = 1) (a b : ℕ) :
    Item S p q g d a b = 0 := by
  have k (α β : ℕ → ℕ) : (Φ S (centre p) fun x => Kmat (sp (TP p 0 x)) (sp (TP q g x)) (out p q g d x) (α x) (β (perm g x))) = 0 := by
    have := Φ_star S (c := centre p) ((h.pat p hp).1.trans (by omega)) fun x => Kmat (sp (TP p 0 x)) (sp (TP q g x)) (out p q g d x) (α x) (β (perm g x))
    --> this : (Φ S (centre p) fun x => star (Kmat (sp (TP p 0 x)) (sp (TP q g x)) (out p q g d x) (α x) (β (perm g x)))) = Φ S (centre p) fun x => Kmat (sp (TP p 0 x)) (sp (TP q g x)) (out p q g d x) (α x) (β (perm g x))
    rw [Φ_congr S (K := fun x => sg (anti (out p q g d x)) • Kmat (sp (TP p 0 x)) (sp (TP q g x)) (out p q g d x) (α x) (β (perm g x))),
      Φ_smul, sg_sum, sg, if_neg (by unfold parity at ho; omega)] at this
    --> this : (-1 * …) = Φ S (centre p) fun x => Kmat (sp (TP p 0 x)) (sp (TP q g x)) (out p q g d x) (α x) (β (perm g x))
    · linarith
    --> ⊢ ∀ x < 49, star (Kmat (sp (TP p 0 x)) (sp (TP q g x)) (out p q g d x) (α x) (β (perm g x))) = sg (anti (out p q g d x)) • …
    intro x hx
    --> x : ℕ;  hx : x < 49
    have o := out_lt h hp hq hg hd hx
    --> o : out p q g d x < 6
    have := h.letters.2.2.2.2 _ (o.trans (by omega))
    --> this : sp (out p q g d x) < 3
    simp only [Kmat, star_sum, smul_sum, star_smul, star_trivial]
    --> ⊢ ∑ x_1 ∈ range (2 * sp (out p q g d x) + 1), F (sp (TP p 0 x)) (sp (TP q g x)) (sp (out p q g d x)) (α x) (β (perm g x)) x_1 • star (letter (out p q g d x) x_1) = ∑ x_1 ∈ range (2 * sp (out p q g d x) + 1), sg (anti (out p q g d x)) • F (sp (TP p 0 x)) (sp (TP q g x)) (sp (out p q g d x)) (α x) (β (perm g x)) x_1 • letter (out p q g d x) x_1
    refine scongr fun c hc => ?_
    --> c : ℕ;  hc : c < 2 * sp (out p q g d x) + 1
    --> ⊢ F (sp (TP p 0 x)) (sp (TP q g x)) (sp (out p q g d x)) (α x) (β (perm g x)) c • star (letter (out p q g d x) c) = sg (anti (out p q g d x)) • F (sp (TP p 0 x)) (sp (TP q g x)) (sp (out p q g d x)) (α x) (β (perm g x)) c • letter (out p q g d x) c
    rw [smul_comm (sg _)]; refine congrArg _ ?_; ext i j
    --> i j : Fin 4
    --> ⊢ star (letter (out p q g d x) c) i j = (sg (anti (out p q g d x)) • letter (out p q g d x) c) i j
    simpa [letter] using h.anti _ o c (by omega) i i.2 j j.2
  simp [Item, ev2, ev, evn, k]

lemma Item_eq (h : Facts) {z j a b : ℕ} (hz : z < ngroups) (hj : j < size z) (ha : a < mult (zp z j)) (hb : b < mult (zq z j)) :
    Item S (zp z j) (zq z j) (zg z j) (zd z j) a b = sg (∑ x ∈ range 49, flips (zr z j) (centre (zp z j)) (perm (zr z j) x) * isodd (zt z j x)) *
    ∑ a' ∈ range (mult (zp z j)), U (uof (zp z j) (zr z j)) a a' * ∑ b' ∈ range (mult (zq z j)), U (uof (zq z j) (both (zr z j) (zg z j))) b b' *
      ∑ μ ∈ range (cnt (gk z) (gseq z) 0), (∏ i ∈ range (zk z j), nine z j μ a' b' (zx z j i)) * Val S z μ := by
  rw [scongr (n := mult _) fun a' ha' => congrArg _ (scongr fun b' hb' => congrArg _ (item_expand S h hz hj ha' hb').symm)]
  --> ⊢ … = … * ∑ i ∈ range (mult (zp z j)), U (uof (zp z j) (zr z j)) a i * ∑ i_1 ∈ range (mult (zq z j)), U … b i_1 * ev2 (zp z j) (zr z j) i (zq z j) (both (zr z j) (zg z j)) i_1 fun α β => Φ S (centre (zp z j) + zr z j / 4) fun x => Kmat (sp (TP (zp z j) (zr z j) x)) (sp (TP (zq z j) (both (zr z j) (zg z j)) x)) (zt z j x) (α x) (β x)
  obtain ⟨hp, hq, hg, hd, hn, -⟩ := h.once z hz j hj
  --> hp : zp z j < npat;  hq : zq z j < npat;  hg : zg z j < 4
  --> hd : zd z j < nout (zp z j) (zq z j) (zg z j) 49;  hn : zr z j < nsym
  have hr : zr z j < 8 := hn.trans_le h.nsym.2
  simp only [zt]
  --> ⊢ … = sg (∑ x ∈ range 49, … * isodd (out (zp z j) (zq z j) (zg z j) (zd z j) (perm (zr z j) x))) * ∑ i ∈ range (mult (zp z j)), U (uof (zp z j) (zr z j)) a i * ∑ i_1 ∈ range (mult (zq z j)), … * ev2 (zp z j) (zr z j) i (zq z j) (both (zr z j) (zg z j)) i_1 fun α β => Φ S (centre (zp z j) + zr z j / 4) fun x => Kmat (sp (TP (zp z j) (zr z j) x)) … (out (zp z j) (zq z j) (zg z j) (zd z j) (perm (zr z j) x)) (α x) (β x)
  generalize zp z j = p, zq z j = q, zg z j = g, zd z j = d, zr z j = r at *
  --> p q g d r : ℕ;  ha : a < mult p;  hb : b < mult q;  hp : p < npat;  hq : q < npat;  hg : g < 4
  --> hd : d < nout p q g 49;  hn : r < nsym;  hr : r < 8
  --> ⊢ Item S p q g d a b = sg (∑ x ∈ range 49, flips r (centre p) (perm r x) * isodd (out p q g d (perm r x))) * ∑ i ∈ range (mult p), U (uof p r) a i * ∑ i_1 ∈ range (mult q), U (uof q (both r g)) b i_1 * ev2 p r i q (both r g) i_1 fun α β => Φ S (centre p + r / 4) fun x => Kmat (sp (TP p r x)) (sp (TP q (both r g) x)) (out p q g d (perm r x)) (α x) (β x)
  let Ψ (α β : ℕ → ℕ) := Φ S (centre p + r / 4) fun x => Kmat (sp (TP p r x)) (sp (TP q (both r g) x)) (out p q g d (perm r x)) (α x) (β x)
  have k (α β : ℕ → ℕ) : (Φ S (centre p) fun x => Kmat (sp (TP p 0 x)) (sp (TP q g x)) (out p q g d x) (α x) (β (perm g x))) =
      sg (∑ x ∈ range 49, flips r (centre p) (perm r x) * isodd (out p q g d (perm r x))) * Ψ (fun x => α (perm r x)) fun x => β (perm (both r g) x) := by
    rw [← Φ_turn S h hn (h.pat p hp).1, ← sg_sum, ← Φ_smul]
    --> ⊢ Φ S (centre p + r / 4) (act r (centre p) …) = Φ S (centre p + r / 4) fun x => sg (flips r (centre p) (perm r x) * isodd (out p q g d (perm r x))) • Kmat (sp (TP p r x)) (sp (TP q (both r g) x)) (out p q g d (perm r x)) ((fun x => α (perm r x)) x) ((fun x => β (perm (both r g) x)) x)
    refine Φ_congr S fun x hx => ?_
    --> x : ℕ;  hx : x < 49  ⊢ act r (centre p) (fun x => …) x = …
    simp only [act, TP_perm, TP_both q hr hg, perm_both hr hg, Kmat, map_sum, map_smul, smul_sum]
    exact scongr fun c hc => by rw [flp_letter h ((out_lt h hp hq hg hd (perm_lt r hr x hx)).trans (by omega)) hc, smul_comm]
  simp only [Item, k]
  --> ⊢ (ev2 p 0 a q 0 b fun α β => … * Ψ (fun x => α (perm r x)) fun x => β (perm (both r g) x)) = sg (∑ x ∈ range 49, flips r (centre p) (perm r x) * isodd (out p q g d (perm r x))) * …
  change _ = _ * ∑ a' ∈ _, _ * ∑ b' ∈ _, _ * ev2 _ _ _ _ _ _ Ψ
  --> ⊢ … = … * ∑ a' ∈ range (mult p), U (uof p r) a a' * ∑ b' ∈ range (mult q), U (uof q (both r g)) b b' * ev2 p r a' q (both r g) b' Ψ
  clear_value Ψ
  rw [show ∀ (c : ℝ) (f : (ℕ → ℕ) → (ℕ → ℕ) → ℝ), ev2 p 0 a q 0 b (fun α β => c * f α β) = c * ev2 p 0 a q 0 b f by
    intro c f; /-> c : ℝ;  f : (ℕ → ℕ) → (ℕ → ℕ) → ℝ -/ simp only [ev2, ev, evn_cmul, mul_sum]]
  --> ⊢ (… * ev2 p 0 a q 0 b fun α β => …) = …
  refine congrArg _ ?_
  --> ⊢ (ev2 p 0 a q 0 b …) = …
  simp only [ev2, mul_sum, sum_comm (t := range 3)]
  --> ⊢ (∑ x ∈ range 3, ev p 0 a x fun α => ev q 0 b x fun β => …) = ∑ y ∈ range 3, ∑ x ∈ range (mult p), ∑ i ∈ range (mult q), U (uof p r) a x * (U (uof q (both r g)) b i * ev p r x y fun α => ev q (both r g) i y fun β => Ψ α β)
  refine scongr fun m hm => ?_
  --> m : ℕ;  hm : m < 3
  --> ⊢ (ev p 0 a m fun α => ev q 0 b m …) = ∑ x ∈ range (mult p), ∑ i ∈ range (mult q), U (uof p r) a x * (U (uof q (both r g)) b i * ev p r x m fun α => ev q (both r g) i m fun β => Ψ α β)
  rw [ev_perm h hp hr ha hm fun α => ev q 0 b m fun β => Ψ α fun x => β (perm (both r g) x)]
  --> ⊢ (∑ b_1 ∈ range (mult p), U (uof p r) a b_1 * ev p r b_1 m fun α => ev q 0 b m fun β => Ψ α fun x => β (perm (both r g) x)) = …
  have e (α : ℕ → ℕ) := ev_perm h hq (both_lt (g := g) hr) hb hm (Ψ α)
  --> e : ∀ (α : ℕ → ℕ), (ev q 0 b m fun α_1 => Ψ α fun x => α_1 (perm (both r g) x)) = ∑ b_1 ∈ range (mult q), U (uof q (both r g)) b b_1 * ev q (both r g) b_1 m (Ψ α)
  simp only [e]
  --> ⊢ (∑ x ∈ range (mult p), U (uof p r) a x * ev p r x m fun α => ∑ b_1 ∈ range (mult q), U (uof q (both r g)) b b_1 * ev q (both r g) b_1 m (Ψ α)) = …
  simp only [ev, evn_sum, evn_cmul, mul_sum]

def str (p : ℕ) (α : ℕ → ℕ) (x : ℕ) : M4 := letter (TP p 0 x) (α x)
def Mom (p q g a b : ℕ) : ℝ := ev2 p 0 a q 0 b fun α β => S.ω (OP S (centre p) fun x => star (str p α x) * act g (centre p) (str q β) x)
def coef (p q g d : ℕ) : ℝ := sg (∑ x ∈ range 49, flips g (centre p) (perm g x) * isodd (TP q g x)) *
  ((∏ x ∈ range 49, redN (TP p 0 x) (TP q g x) (digit p q g d x)) / 12 ^ 49)

lemma Mom_eq (h : Facts) {p q g : ℕ} (hp : p < npat) (hq : q < npat) (hg : g < 4) (a b : ℕ) :
    Mom S p q g a b = ∑ d ∈ range (nout p q g 49), coef p q g d * Item S p q g d a b := by
  simp only [Mom, Item, ev2, ev, mul_sum, ← evn_cmul, sum_comm (t := range 3)]
  refine scongr fun m _ => ?_
  --> m : ℕ;  x✝ : m < 3  ⊢ (long)
  simp only [← evn_sum]
  refine sum_congr rfl fun α hα => congrArg _ (sum_congr rfl fun β hβ => congrArg _ ?_)
  --> α : ℕ → ℕ;  hα : α ∈ box (fun x => 2 * (fun x => sp (TP p 0 x)) x + 1) 49;  β : ℕ → ℕ
  --> hβ : β ∈ box (fun x => 2 * (fun x => sp (TP q 0 x)) x + 1) 49
  --> ⊢ (fun β => S.ω (OP S (centre p) fun x => star (str p α x) * act g (centre p) (str q β) x)) β = (fun α_1 => ∑ i ∈ range (nout p q g 49), coef p q g i * Φ S (centre p) fun x => Kmat (sp (TP p 0 x)) (sp (TP q g x)) (out p q g i x) (α x) (α_1 (perm g x))) β
  rw [mem_box] at hα hβ
  --> hα : ∀ (x : ℕ), (x < 49 → α x < 2 * (fun x => sp (TP p 0 x)) x + 1) ∧ (49 ≤ x → α x = 0)
  --> hβ : ∀ (x : ℕ), (x < 49 → β x < 2 * (fun x => sp (TP q 0 x)) x + 1) ∧ (49 ≤ x → β x = 0)
  have g8 : g < 8 := by omega
  have kl {p : ℕ} (hp : p < npat) : ∃ x < 49, ∀ a < 2 * sp (TP p 0 x) + 1, ∀ i, letter (TP p 0 x) a i 0 = 0 := by
    obtain ⟨x, hx, k⟩ := exists_ne_zero_of_sum_ne_zero (h.pat p hp).2.2.1
    --> x : ℕ;  hx : x ∈ range 49;  k : kills (TP p 0 x) ≠ 0
    have t := TP_lt h hp (r := 0) (by omega) (mem_range.1 hx)
    --> t : TP p 0 x < 8
    have := h.letters.2.2.2.2 _ t
    --> this : sp (TP p 0 x) < 3
    exact ⟨x, mem_range.1 hx, fun a ha i => (h.kills _ t a (by omega) i i.2).resolve_left k⟩
  obtain ⟨x, hx, kx⟩ := kl hp
  --> x : ℕ;  hx : x < 49;  kx : ∀ a < 2 * sp (TP p 0 x) + 1, ∀ (i : Fin 4), letter (TP p 0 x) a i 0 = 0
  obtain ⟨y, hy, ky⟩ := kl hq
  --> y : ℕ;  hy : y < 49;  ky : ∀ a < 2 * sp (TP q 0 y) + 1, ∀ (i : Fin 4), letter (TP q 0 y) a i 0 = 0
  have pl := perm_lt g g8
  --> pl : ∀ x < 49, perm g x < 49
  beta_reduce
  --> ⊢ … = ∑ i ∈ range (nout p q g 49), coef p q g i * Φ S (centre p) fun x => Kmat (sp (TP p 0 x)) (sp (TP q g x)) (out p q g i x) (α x) (β (perm g x))
  rw [Φ_eq S _ hx (pl _ (pl _ (pl y hy))) (fun j => by simp [Matrix.mul_apply, str, kx _ ((hα x).1 hx)])
    (fun j => by simp [Matrix.mul_apply, act, flp_apply, str, perm_four g8, ky _ ((hβ y).1 hy)])]
  --> ⊢ (Φ S (centre p) …) = …
  rw [Φ_congr S (K := fun x => ∑ k ∈ range (nopt (TP p 0 x) (TP q g x)), (sg (flips g (centre p) (perm g x) * isodd (TP q g x)) *
    (redN (TP p 0 x) (TP q g x) k / 12)) • Kmat (sp (TP p 0 x)) (sp (TP q g x)) (opt (TP p 0 x) (TP q g x) k) (α x) (β (perm g x))), Φ_sum]
  · simp only [Φ_smul, prod_mul_distrib, sg_sum, prod_div_distrib, prod_const, card_range, coef, out, digit_eq, nout]
  --> ⊢ ∀ x < 49, … = ∑ k ∈ range (nopt (TP p 0 x) (TP q g x)), (sg (flips g (centre p) (perm g x) * isodd (TP q g x)) * (redN (TP p 0 x) (TP q g x) k / 12)) • Kmat (sp (TP p 0 x)) (sp (TP q g x)) (opt (TP p 0 x) (TP q g x) k) (α x) (β (perm g x))
  intro x hx
  --> hx✝ : x✝ < 49;  kx : ∀ a < 2 * sp (TP p 0 x✝) + 1, ∀ (i : Fin 4), letter (TP p 0 x✝) a i 0 = 0
  have b := (hβ _).1 (pl x hx)
  --> b : β (perm g x) < 2 * (fun x => sp (TP q 0 x)) (perm g x) + 1
  simp only [TP_perm] at b
  --> b : β (perm g x) < 2 * sp (TP q g x) + 1
  simp only [act, str, TP_perm, flp_letter h (TP_lt h hq g8 hx) b, mul_smul_comm, mul_smul, ← smul_sum]
  --> ⊢ … • (star (letter (TP p 0 x) (α x)) * letter (TP q g x) (β (perm g x))) = sg (flips g (centre p) (perm g x) * isodd (TP q g x)) • ∑ x_1 ∈ range (nopt (TP p 0 x) (TP q g x)), (redN (TP p 0 x) (TP q g x) x_1 / 12) • Kmat (sp (TP p 0 x)) (sp (TP q g x)) (opt (TP p 0 x) (TP q g x) x_1) (α x) (β (perm g x))
  refine congrArg _ ?_; ext i j
  --> i j : Fin 4  ⊢ … i j = (∑ x_1 ∈ range (nopt (TP p 0 x) (TP q g x)), …) i j
  have := h.product _ (TP_lt h hp (r := 0) (by omega) hx) _ (TP_lt h hq g8 hx) _ ((hα x).1 hx) _ b i i.2 j j.2
  --> this : 12 * ∑ h ∈ range 4, LET (TP p 0 x) (α x) h ↑i * LET (TP q g x) (β (perm g x)) h ↑j = ∑ d ∈ range (nopt (TP p 0 x) (TP q g x)), redN (TP p 0 x) (TP q g x) d * ∑ c ∈ range (2 * sp (opt (TP p 0 x) (TP q g x) d) + 1), F (sp (TP p 0 x)) (sp (TP q g x)) (sp (opt (TP p 0 x) (TP q g x) d)) (α x) (β (perm g x)) c * LET (opt (TP p 0 x) (TP q g x) d) c ↑i ↑j
  rw [sum_range] at this
  --> this : 12 * ∑ i_1, LET (TP p 0 x) (α x) ↑i_1 ↑i * LET (TP q g x) (β (perm g x)) ↑i_1 ↑j = …
  simp only [Matrix.mul_apply, Matrix.star_apply, star_trivial, letter, Matrix.of_apply, Kmat, Matrix.sum_apply, Matrix.smul_apply, smul_eq_mul,
    div_mul_eq_mul_div, ← sum_div, ← this]
  --> ⊢ ∑ j_1, LET (TP p 0 x) (α x) ↑j_1 ↑i * LET (TP q g x) (β (perm g x)) ↑j_1 ↑j = (12 * ∑ j_1, LET (TP p 0 x) (α x) ↑j_1 ↑i * LET (TP q g x) (β (perm g x)) ↑j_1 ↑j) / 12
  ring

lemma rearrange (sa sb sa' sb' sm : Finset ℕ) (X Ua Ub : ℕ → ℕ → ℝ) (N : ℕ → ℕ → ℕ → ℝ) (V : ℕ → ℝ) (c s : ℝ) :
    ∑ a ∈ sa, ∑ b ∈ sb, X a b * (c * (s * ∑ a' ∈ sa', Ua a a' * ∑ b' ∈ sb', Ub b b' * ∑ μ ∈ sm, N μ a' b' * V μ)) =
    ∑ μ ∈ sm, (c * s * ∑ a' ∈ sa', ∑ b' ∈ sb', (∑ a ∈ sa, (∑ b ∈ sb, X a b * Ub b b') * Ua a a') * N μ a' b') * V μ := by
  simp only [mul_sum, sum_mul]
  --> ⊢ ∑ x ∈ sa, ∑ x_1 ∈ sb, ∑ x_2 ∈ sa', ∑ x_3 ∈ sb', ∑ i ∈ sm, X x x_1 * (c * (s * (Ua x x_2 * (Ub x_1 x_3 * (N i x_2 x_3 * V i))))) = ∑ x ∈ sm, ∑ x_1 ∈ sa', ∑ x_2 ∈ sb', ∑ x_3 ∈ sa, ∑ i ∈ sb, c * s * (X x_3 i * Ub i x_2 * Ua x_3 x_1 * N x x_1 x_2) * V x
  simp only [sum_comm (t := sb')]
  --> ⊢ ∑ y ∈ sb', ∑ x ∈ sa, ∑ x_1 ∈ sb, ∑ x_2 ∈ sa', ∑ i ∈ sm, X x x_1 * (c * (s * (Ua x x_2 * (Ub x_1 y * (N i x_2 y * V i))))) = ∑ y ∈ sb', ∑ x ∈ sm, ∑ x_1 ∈ sa', ∑ x_2 ∈ sa, ∑ i ∈ sb, c * s * (X x_2 i * Ub i y * Ua x_2 x_1 * N x x_1 y) * V x
  simp only [sum_comm (t := sa')]
  --> ⊢ ∑ y ∈ sa', ∑ x ∈ sb', ∑ x_1 ∈ sa, ∑ x_2 ∈ sb, ∑ i ∈ sm, X x_1 x_2 * (c * (s * (Ua x_1 y * (Ub x_2 x * (N i y x * V i))))) = ∑ y ∈ sa', ∑ x ∈ sb', ∑ x_1 ∈ sm, ∑ x_2 ∈ sa, ∑ i ∈ sb, c * s * (X x_2 i * Ub i x * Ua x_2 y * N x_1 y x) * V x_1
  simp only [sum_comm (t := sm)]
  --> ⊢ ∑ y ∈ sm, ∑ x ∈ sa', ∑ x_1 ∈ sb', ∑ x_2 ∈ sa, ∑ x_3 ∈ sb, X x_2 x_3 * (c * (s * (Ua x_2 x * (Ub x_3 x_1 * (N y x x_1 * V y))))) = ∑ y ∈ sm, ∑ x ∈ sa', ∑ x_1 ∈ sb', ∑ x_2 ∈ sa, ∑ i ∈ sb, c * s * (X x_2 i * Ub i x_1 * Ua x_2 x * N y x x_1) * V y
  repeat refine sum_congr rfl fun _ _ => ?_
  --> x✝⁹ : ℕ;  x✝⁸ : x✝⁹ ∈ sm;  x✝⁷ : ℕ;  x✝⁶ : x✝⁷ ∈ sa';  x✝⁵ : ℕ;  x✝⁴ : x✝⁵ ∈ sb';  x✝³ : ℕ
  --> x✝² : x✝³ ∈ sa;  x✝¹ : ℕ;  x✝ : x✝¹ ∈ sb
  --> ⊢ X x✝³ x✝¹ * (c * (s * (Ua x✝³ x✝⁷ * (Ub x✝¹ x✝⁵ * (N x✝⁹ x✝⁷ x✝⁵ * V x✝⁹))))) = c * s * (X x✝³ x✝¹ * Ub x✝¹ x✝⁵ * Ua x✝³ x✝⁷ * N x✝⁹ x✝⁷ x✝⁵) * V x✝⁹
  ring

def value (z j μ : ℕ) : ℝ := coef (zp z j) (zq z j) (zg z j) (zd z j) * sg (∑ x ∈ range 49, flips (zr z j) (centre (zp z j)) (perm (zr z j) x) * isodd (zt z j x)) *
  ∑ a' ∈ range (mult (zp z j)), ∑ b' ∈ range (mult (zq z j)), (∑ a ∈ range (mult (zp z j)), (∑ b ∈ range (mult (zq z j)),
    XR (zp z j) (zq z j) (zg z j) a b * U (uof (zq z j) (both (zr z j) (zg z j))) b b') * U (uof (zp z j) (zr z j)) a a') * ∏ i ∈ range (zk z j), nine z j μ a' b' (zx z j i)

lemma leftover_eq (z : ℕ) : leftover z = ∑ μ ∈ range (cnt (gk z) (gseq z) 0), |∑ j ∈ range (size z), value z j μ| *
    ∏ i ∈ range (gk z), cw (path (gk z) (gseq z) 0 μ i) (gt z i) (path (gk z) (gseq z) 0 μ (i+1)) := by
  have k (x : ℝ) (n : ℕ) (a b c d e : ℕ → ℕ) [Decidable (∑ i ∈ range n, NZ (a i) (b i) (step (c i) (d i) (e i)) = 0)] :
      (if ∑ i ∈ range n, NZ (a i) (b i) (step (c i) (d i) (e i)) = 0 then x * ∏ i ∈ range n, NJ (a i) (b i) (c i) (d i) (e i) else 0)
      = x * ∏ i ∈ range n, NJ (a i) (b i) (c i) (d i) (e i) := by
    split_ifs with h
    --> h : ∑ i ∈ range n, NZ (a i) (b i) (step (c i) (d i) (e i)) = 0
    --> ⊢ x * ∏ i ∈ range n, NJ (a i) (b i) (c i) (d i) (e i) = x * ∏ i ∈ range n, NJ (a i) (b i) (c i) (d i) (e i)
    · rfl
    --> h : ¬∑ i ∈ range n, NZ (a i) (b i) (step (c i) (d i) (e i)) = 0
    --> ⊢ 0 = x * ∏ i ∈ range n, NJ (a i) (b i) (c i) (d i) (e i)
    obtain ⟨i, hi, e⟩ := exists_ne_zero_of_sum_ne_zero h
    --> h : ¬∑ i ∈ range n, NZ (a i) (b i) (step (c i) (d i) (e✝ i)) = 0;  i : ℕ;  hi : i ∈ range n
    --> e : NZ (a i) (b i) (step (c i) (d i) (e✝ i)) ≠ 0
    --> ⊢ 0 = x * ∏ i ∈ range n, NJ (a i) (b i) (c i) (d i) (e✝ i)
    rw [prod_eq_zero hi (by simp_all [NZ, NJ]), mul_zero]
  simp only [leftover, zt_fold, k, add_zero]
  refine scongr fun μ _ => congrArg (|·| * _) (scongr fun j _ => ?_)
  --> μ : ℕ;  x✝¹ : μ < cnt (gk z) (gseq z) 0;  j : ℕ;  x✝ : j < size z  ⊢ (long)
  simp only [value, coef, nine]
  refine congrArg _ (scongr fun a' ha' => scongr fun b' hb' => congrArg₂ _ ?_ (by simp [ha', hb']))
  --> a' : ℕ;  ha' : a' < mult (zp z j);  b' : ℕ;  hb' : b' < mult (zq z j)  ⊢ (long)
  rw [if_pos ⟨ha', hb'⟩]
  refine scongr fun a ha => congrArg₂ _ ?_ rfl
  --> a : ℕ;  ha : a < mult (zp z j)
  --> ⊢ (if a < mult (zp z j) ∧ b' < mult (zq z j) then ∑ x ∈ range (mult (zq z j)), (if a < mult (zp z j) ∧ x < mult (zq z j) then XR (zp z j) (zq z j) (zg z j) a x else 0) * U (uof (zq z j) (both (zr z j) (zg z j))) x b' else 0) = ∑ b ∈ range (mult (zq z j)), XR (zp z j) (zq z j) (zg z j) a b * U (uof (zq z j) (both (zr z j) (zg z j))) b b'
  rw [if_pos ⟨ha, hb'⟩]
  --> ⊢ ∑ x ∈ range (mult (zq z j)), (if a < mult (zp z j) ∧ x < mult (zq z j) then XR (zp z j) (zq z j) (zg z j) a x else 0) * U (uof (zq z j) (both (zr z j) (zg z j))) x b' = ∑ b ∈ range (mult (zq z j)), XR (zp z j) (zq z j) (zg z j) a b * U (uof (zq z j) (both (zr z j) (zg z j))) b b'
  exact scongr fun b hb => by rw [if_pos ⟨ha, hb⟩]

lemma residual (h : Facts) (hd : 0 < delta) : ∑ p ∈ range npat, ∑ q ∈ range npat, ∑ g ∈ range 4, ∑ a ∈ range (mult p), ∑ b ∈ range (mult q),
    XR p q g a b * Mom S p q g a b ≤ (∑ z ∈ range ngroups, loss z) * (rho S 3 3 + delta * rho S 3 4) := by
  let f (p q g d : ℕ) := ∑ a ∈ range (mult p), ∑ b ∈ range (mult q), XR p q g a b * (coef p q g d * Item S p q g d a b)
  have once (z) (hz : z < ngroups) (j) (hj : j < base z) := h.once z hz j (by rw [(h.copies z hz).2.1]; /-> z : ℕ;  hz : z < ngroups;  j : ℕ;  hj : j < base z  ⊢ j < base z * copies z -/ exact hj.trans_le (Nat.le_mul_of_pos_right _ (h.copies z hz).1))
  --> once : ∀ z < ngroups, ∀ j < base z, zp z j < npat ∧ zq z j < npat ∧ zg z j < 4 ∧ zd z j < nout (zp z j) (zq z j) (zg z j) 49 ∧ zr z j < nsym ∧ groupof (zp z j) (zq z j) (zg z j) (zd z j) = z ∧ placeof (zp z j) (zq z j) (zg z j) (zd z j) = j % base z
  calc _ = ∑ p ∈ range npat, ∑ q ∈ range npat, ∑ g ∈ range 4, ∑ d ∈ range (nout p q g 49), f p q g d :=
        scongr fun p hp => scongr fun q hq => scongr fun g hg => by
          --> p : ℕ;  hp : p < npat;  q : ℕ;  hq : q < npat;  g : ℕ;  hg : g < 4
          --> ⊢ … = ∑ d ∈ range (nout p q g 49), f p q g d
          simp only [Mom_eq S h hp hq hg, mul_sum, f, sum_comm (t := range (nout p q g 49))]
    _ = ∑ z ∈ range ngroups, ∑ j ∈ range (base z), f (zp z j) (zq z j) (zg z j) (zd z j) := by
      simp only [sum_sigma']
      --> ⊢ ∑ x ∈ (range npat).sigma fun a => (range npat).sigma fun a_1 => (range 4).sigma fun a_2 => range (nout a a_1 a_2 49), f x.fst x.snd.fst x.snd.snd.fst x.snd.snd.snd = ∑ x ∈ (range ngroups).sigma fun a => range (base a), f (zp x.fst x.snd) (zq x.fst x.snd) (zg x.fst x.snd) (zd x.fst x.snd)
      refine (sum_of_injOn (fun t : (_ : ℕ) × ℕ => (⟨zp t.1 t.2, zq t.1 t.2, zg t.1 t.2, zd t.1 t.2⟩ : (_ : ℕ) × (_ : ℕ) × (_ : ℕ) × ℕ)) ?_ ?_ ?_ fun _ _ => rfl).symm
      --> ⊢ Set.InjOn (fun t => ⟨zp t.fst t.snd, ⟨zq t.fst t.snd, ⟨zg t.fst t.snd, zd t.fst t.snd⟩⟩⟩) ↑((range ngroups).sigma fun a => range (base a))
      · rintro ⟨z, j⟩ a ⟨z', j'⟩ b e
        --> z j : ℕ;  a : ⟨z, j⟩ ∈ ↑((range ngroups).sigma fun a => range (base a));  z' j' : ℕ
        --> b : ⟨z', j'⟩ ∈ ↑((range ngroups).sigma fun a => range (base a))
        --> e : (fun t => ⟨zp t.fst t.snd, ⟨zq t.fst t.snd, ⟨zg t.fst t.snd, zd t.fst t.snd⟩⟩⟩) ⟨z, j⟩ = (fun t => ⟨zp t.fst t.snd, ⟨zq t.fst t.snd, ⟨zg t.fst t.snd, zd t.fst t.snd⟩⟩⟩) ⟨z', j'⟩
        --> ⊢ ⟨z, j⟩ = ⟨z', j'⟩
        simp only [mem_coe, mem_sigma, mem_range, Sigma.mk.injEq, heq_eq_eq] at a b e ⊢
        --> a : z < ngroups ∧ j < base z;  b : z' < ngroups ∧ j' < base z'
        --> e : zp z j = zp z' j' ∧ zq z j = zq z' j' ∧ zg z j = zg z' j' ∧ zd z j = zd z' j'  ⊢ z = z' ∧ j = j'
        have c := (once z a.1 j a.2).2.2.2.2.2
        --> c : groupof (zp z j) (zq z j) (zg z j) (zd z j) = z ∧ placeof (zp z j) (zq z j) (zg z j) (zd z j) = j % base z
        have d := (once z' b.1 j' b.2).2.2.2.2.2
        --> d : groupof (zp z' j') (zq z' j') (zg z' j') (zd z' j') = z' ∧ placeof (zp z' j') (zq z' j') (zg z' j') (zd z' j') = j' % base z'
        rw [e.1, e.2.1, e.2.2.1, e.2.2.2, Nat.mod_eq_of_lt a.2] at c
        --> c : groupof (zp z' j') (zq z' j') (zg z' j') (zd z' j') = z ∧ placeof (zp z' j') (zq z' j') (zg z' j') (zd z' j') = j
        rw [Nat.mod_eq_of_lt b.2] at d
        --> d : groupof (zp z' j') (zq z' j') (zg z' j') (zd z' j') = z' ∧ placeof (zp z' j') (zq z' j') (zg z' j') (zd z' j') = j'
        omega
      --> ⊢ Set.MapsTo (fun t => ⟨zp t.fst t.snd, ⟨zq t.fst t.snd, ⟨zg t.fst t.snd, zd t.fst t.snd⟩⟩⟩) ↑((range ngroups).sigma fun a => range (base a)) ↑((range npat).sigma …)
      · rintro ⟨z, j⟩ a
        --> z j : ℕ;  a : ⟨z, j⟩ ∈ ↑((range ngroups).sigma fun a => range (base a))  ⊢ … ⟨z, j⟩ ∈ …
        simp only [mem_coe, mem_sigma, mem_range] at a ⊢
        --> a : z < ngroups ∧ j < base z
        --> ⊢ zp z j < npat ∧ zq z j < npat ∧ zg z j < 4 ∧ zd z j < nout (zp z j) (zq z j) (zg z j) 49
        have c := once z a.1 j a.2
        --> c : zp z j < npat ∧ zq z j < npat ∧ zg z j < 4 ∧ zd z j < nout (zp z j) (zq z j) (zg z j) 49 ∧ zr z j < nsym ∧ groupof (zp z j) (zq z j) (zg z j) (zd z j) = z ∧ placeof (zp z j) (zq z j) (zg z j) (zd z j) = j % base z
        exact ⟨c.1, c.2.1, c.2.2.1, c.2.2.2.1⟩
      --> ⊢ ∀ i ∈ …, i ∉ (fun t => ⟨zp t.fst t.snd, ⟨zq t.fst t.snd, ⟨zg t.fst t.snd, zd t.fst t.snd⟩⟩⟩) '' ↑((range ngroups).sigma fun a => range (base a)) → f i.fst i.snd.fst i.snd.snd.fst i.snd.snd.snd = 0
      · rintro ⟨p, q, g, d⟩ a b
        --> p q g d : ℕ
        --> a : ⟨p, ⟨q, ⟨g, d⟩⟩⟩ ∈ (range npat).sigma fun a => (range npat).sigma fun a_1 => (range 4).sigma fun a_2 => range (nout a a_1 a_2 49)
        --> b : ⟨p, ⟨q, ⟨g, d⟩⟩⟩ ∉ (fun t => ⟨zp t.fst t.snd, ⟨zq t.fst t.snd, ⟨zg t.fst t.snd, zd t.fst t.snd⟩⟩⟩) '' ↑((range ngroups).sigma fun a => range (base a))
        --> ⊢ f ⟨p, ⟨q, ⟨g, d⟩⟩⟩.fst ⟨p, ⟨q, ⟨g, d⟩⟩⟩.snd.fst ⟨p, ⟨q, ⟨g, d⟩⟩⟩.snd.snd.fst ⟨p, ⟨q, ⟨g, d⟩⟩⟩.snd.snd.snd = 0
        simp only [mem_sigma, mem_range] at a
        --> a : p < npat ∧ q < npat ∧ g < 4 ∧ d < nout p q g 49
        obtain ⟨hp, hq, hg, hd⟩ := a
        --> hp : p < npat;  hq : q < npat;  hg : g < 4;  hd : d < nout p q g 49
        rcases h.listed p hp q hq with e | e
        --> e : weight p q = 0
        · have : ¬(q < 7 ∧ p ≤ q ∧ g = 0) := fun k => by
            --> k : q < 7 ∧ p ≤ q ∧ g = 0  ⊢ False
            have := (h.single.2 q k.1).1; have := (h.single.2 p (by omega)).1
            --> this✝ : centre q = 0;  this : centre p = 0
            unfold weight at e; /-> e : (if centre p ≠ centre q ∨ q < p then 0 else if p = q then 1 else 2) = 0 -/ split_ifs at e <;> omega
          simp only [f, XR, e, if_neg this]; /-> ⊢ ∑ x ∈ range (mult p), ∑ x_1 ∈ range (mult q), (↑0 * XG g (row p + x) (row q + x_1) - 0) * (coef p q g d * Item S p q g d x x_1) = 0 -/ simp
        --> e : ∀ g < 4, ∀ d < nout p q g 49, parity p q g d = 1 ∨ groupof p q g d < ngroups ∧ placeof p q g d < base (groupof p q g d) ∧ zp (groupof p q g d) (placeof p q g d) = p ∧ zq (groupof p q g d) (placeof p q g d) = q ∧ zg (groupof p q g d) (placeof p q g d) = g ∧ zd (groupof p q g d) (placeof p q g d) = d
        rcases e g hg d hd with e | ⟨e1, e2, e3, e4, e5, e6⟩
        --> e : parity p q g d = 1
        · simp [f, Item_odd S h hp hq hg hd e]
        --> e1 : groupof p q g d < ngroups;  e2 : placeof p q g d < base (groupof p q g d)
        --> e3 : zp (groupof p q g d) (placeof p q g d) = p;  e4 : zq (groupof p q g d) (placeof p q g d) = q
        --> e5 : zg (groupof p q g d) (placeof p q g d) = g;  e6 : zd (groupof p q g d) (placeof p q g d) = d
        exact (b ⟨⟨groupof p q g d, placeof p q g d⟩, by simp [e1, e2], by simp only [e3, e4, e5, e6]⟩).elim
    _ ≤ _ := by
      rw [sum_mul]
      --> ⊢ … ≤ ∑ i ∈ range ngroups, loss i * (rho S 3 3 + delta * rho S 3 4)
      refine sum_le_sum fun z hz => ?_
      --> z : ℕ;  hz : z ∈ range ngroups
      --> ⊢ ∑ j ∈ range (base z), f (zp z j) (zq z j) (zg z j) (zd z j) ≤ loss z * (rho S 3 3 + delta * rho S 3 4)
      rw [mem_range] at hz
      --> hz : z < ngroups
      have k (j) (hj : j < size z) : f (zp z j) (zq z j) (zg z j) (zd z j) = ∑ μ ∈ range (cnt (gk z) (gseq z) 0), value z j μ * Val S z μ := by
        simp only [f, value]
        rw [← rearrange]
        exact scongr fun a ha => scongr fun b hb => by rw [Item_eq S h hz hj ha hb]
      obtain ⟨c1, c2, c3⟩ := h.copies z hz
      --> c1 : 0 < copies z;  c2 : size z = base z * copies z
      --> c3 : ∀ c < copies z, ∀ j < base z, zp z (base z * c + j) = zp z j ∧ zq z (base z * c + j) = zq z j ∧ zg z (base z * c + j) = zg z j ∧ zd z (base z * c + j) = zd z j
      have cp : (∑ j ∈ range (base z), f (zp z j) (zq z j) (zg z j) (zd z j)) * copies z = ∑ j ∈ range (size z), f (zp z j) (zq z j) (zg z j) (zd z j) := by
        rw [c2, sum_range_mul, scongr (n := copies z) fun c hc => scongr fun j hj => by
          --> c : ℕ;  hc : c < copies z;  j : ℕ;  hj : j < base z
          --> ⊢ f (zp z (base z * c + j)) (zq z (base z * c + j)) (zg z (base z * c + j)) (zd z (base z * c + j)) = ?m.805 c j
          rw [(c3 c hc j hj).1, (c3 c hc j hj).2.1, (c3 c hc j hj).2.2.1, (c3 c hc j hj).2.2.2], sum_const, card_range, nsmul_eq_mul, mul_comm]
      rw [loss, div_mul_eq_mul_div, le_div_iff₀ (Nat.cast_pos.2 c1), cp, scongr k, sum_comm, leftover_eq, mul_assoc, sum_mul]
      --> ⊢ ∑ y ∈ range (cnt (gk z) (gseq z) 0), ∑ x ∈ range (size z), value z x y * Val S z y ≤ ∑ i ∈ range (cnt (gk z) (gseq z) 0), (|∑ j ∈ range (size z), value z j i| * ∏ i_1 ∈ range (gk z), cw (path (gk z) (gseq z) 0 i i_1) (gt z i_1) (path (gk z) (gseq z) 0 i (i_1 + 1))) * (max (↑(∑ i ∈ range (gk z), (1 - (gu z i + gv z i) % 2))) (↑(∑ i ∈ range (gk z), (gu z i + gv z i) % 2) / delta) * (rho S 3 3 + delta * rho S 3 4))
      refine sum_le_sum fun μ hμ => ?_
      --> μ : ℕ;  hμ : μ ∈ range (cnt (gk z) (gseq z) 0)
      --> ⊢ ∑ x ∈ range (size z), value z x μ * Val S z μ ≤ (|∑ j ∈ range (size z), value z j μ| * ∏ i ∈ range (gk z), cw (path (gk z) (gseq z) 0 μ i) (gt z i) (path (gk z) (gseq z) 0 μ (i + 1))) * …
      rw [← sum_mul, mul_assoc]
      --> ⊢ (∑ i ∈ range (size z), value z i μ) * Val S z μ ≤ |∑ j ∈ range (size z), value z j μ| * ((∏ i ∈ range (gk z), …) * …)
      exact (le_abs_self _).trans ((abs_mul _ _).trans_le (mul_le_mul_of_nonneg_left (Val_bound S h hd hz (mem_range.1 hμ)) (abs_nonneg _)))

def opr (p g a m : ℕ) : A := ev (V := A) p 0 a m fun α => OP S (centre p) (act g (centre p) (str p α))
lemma act_zero (c : ℕ) (F : ℕ → M4) : act 0 c F = F := by ext1 x; /-> x : ℕ  ⊢ act 0 c F x = F x -/ simp [act, flips, perm_zero, flp_zero]

lemma op_inner (h : Facts) {p q g k : ℕ} (hp : p < npat) (e : centre q = centre p) (hg : g < 4) (hk : k < 4) (a b : ℕ) :
    ∑ m ∈ range 3, S.ω (star (opr S p g a m) * opr S q k b m) = Mom S p q (both g k) a b := by
  unfold Mom ev2
  --> ⊢ … = ∑ m ∈ range 3, ev p 0 a m fun α => ev q 0 b m fun β => (fun α β => S.ω (OP S (centre p) fun x => star (str p α x) * act (both g k) (centre p) (str q β) x)) α β
  refine scongr fun m _ => ?_
  --> m : ℕ;  x✝ : m < 3
  --> ⊢ S.ω (star (opr S p g a m) * opr S q k b m) = ev p 0 a m fun α => ev q 0 b m fun β => (fun α β => S.ω (OP S (centre p) fun x => star (str p α x) * act (both g k) (centre p) (str q β) x)) α β
  simp only [opr, ev, evn, e]
  rw [S.expand]
  refine sum_congr rfl fun α _ => ?_
  --> α : ℕ → ℕ;  x✝ : α ∈ box (fun x => 2 * sp (TP p 0 x) + 1) 49  ⊢ (long)
  simp only [smul_eq_mul, mul_sum, mul_assoc]
  refine sum_congr rfl fun β _ => congrArg _ (congrArg _ ?_)
  --> β : ℕ → ℕ;  x✝ : β ∈ box (fun x => 2 * sp (TP q 0 x) + 1) 49
  --> ⊢ S.ω (star (OP S (centre p) (act g (centre p) (str p α))) * OP S (centre p) (act k (centre p) (str q β))) = …
  have hc := (h.pat p hp).1
  --> hc : centre p < 2
  rw [OP_mul S (by omega)]
  --> ⊢ S.ω (OP S (centre p) fun x => star (act g (centre p) (str p α) x) * act k (centre p) (str q β) x) = …
  refine Eq.trans ?_ (OP_turn S h (hg.trans_le h.nsym.1) hc _)
  --> ⊢ … = S.ω (OP S (centre p + g / 4) (act g (centre p) …))
  rw [Nat.div_eq_of_lt hg, add_zero]
  --> ⊢ … = S.ω (OP S (centre p) …)
  refine congrArg _ (OP_congr S fun x hx => ?_)
  --> x : ℕ;  hx : x < 49  ⊢ … = act g (centre p) (fun x => …) x
  have fin : ∀ g < 4, ∀ k < 4, ∀ c < 2, ∀ x < 49, perm (both g k) (perm g x) = perm k x ∧
    (flips g c (perm g x) + flips (both g k) c (perm k x)) % 2 = flips k c (perm k x) % 2 := by decide +kernel
  obtain ⟨e1, e2⟩ := fin g hg k hk _ hc x hx
  --> e1 : perm (both g k) (perm g x) = perm k x
  --> e2 : (flips g (centre p) (perm g x) + flips (both g k) (centre p) (perm k x)) % 2 = flips k (centre p) (perm k x) % 2
  simp only [act, flp_mul, e1, flp_flp e2]

lemma gram_psd (h : Facts) {c : ℕ} (hc : c < 4) : psd nrows (XS c) := by
  have sq1 (x y : ℕ) (a : x < y + 1099511627776) (b : y < x + 1099511627776) : (square x y : ℝ) = (x - y) ^ 2 := by
    simp only [square]
    --> ⊢ ↑(((x + 1099511627776 - y) / 1099511627776 * ((x + 1099511627776 - y) % 1099511627776) * 2 + 1099511627776 - (x + 1099511627776 - y)) * ((x + 1099511627776 - y) / 1099511627776 * ((x + 1099511627776 - y) % 1099511627776) * 2 + 1099511627776 - (x + 1099511627776 - y))) = (↑x - ↑y) ^ 2
    generalize 1099511627776 = B at a b ⊢
    --> B : ℕ;  a : x < y + B;  b : y < x + B
    --> ⊢ ↑(((x + B - y) / B * ((x + B - y) % B) * 2 + B - (x + B - y)) * ((x + B - y) / B * ((x + B - y) % B) * 2 + B - (x + B - y))) = (↑x - ↑y) ^ 2
    rcases le_or_gt y x with e | e
    --> e : y ≤ x
    · rw [show x + B - y = x - y + B by omega, Nat.add_div_right _ (by omega), Nat.add_mod_right, Nat.div_eq_of_lt (by omega), Nat.mod_eq_of_lt (by omega),
        show (0 + 1) * (x - y) * 2 + B - (x - y + B) = x - y by omega, Nat.cast_mul, Nat.cast_sub e]; /-> ⊢ (↑x - ↑y) * (↑x - ↑y) = (↑x - ↑y) ^ 2 -/ ring
    --> e : x < y
    · rw [Nat.div_eq_of_lt (by omega), zero_mul, show 0 * 2 + B - (x + B - y) = y - x by omega, Nat.cast_mul, Nat.cast_sub e.le]; /-> ⊢ (↑y - ↑x) * (↑y - ↑x) = (↑x - ↑y) ^ 2 -/ ring
  have dist (i j : ℕ) (a : i ≤ j) (b : j ≤ nrows) : (distance c i j : ℝ) = ∑ k ∈ range (ncols c), ((LI c i k : ℝ) - LI c j k) ^ 2 := by
    rw [distance]; split_ifs with e
    --> e : j ≤ i  ⊢ ↑0 = ∑ k ∈ range (ncols c), (↑(LI c i k) - ↑(LI c j k)) ^ 2
    · simp [le_antisymm a e]
    --> e : ¬j ≤ i  ⊢ ↑(∑ k ∈ range (ncols c), square (LI c i k) (LI c j k)) = …
    rw [Nat.cast_sum]
    --> ⊢ ∑ x ∈ range (ncols c), ↑(square (LI c i x) (LI c j x)) = …
    refine scongr fun k hk => ?_
    --> k : ℕ;  hk : k < ncols c  ⊢ ↑(square (LI c i k) (LI c j k)) = (↑(LI c i k) - ↑(LI c j k)) ^ 2
    have := h.near i (by omega) c hc k hk
    --> this : 4503049871556608 ≤ LI c i k ∧ LI c i k < 4504149383184384
    have := h.near j (by omega) c hc k hk
    --> this : 4503049871556608 ≤ LI c j k ∧ LI c j k < 4504149383184384
    exact sq1 _ _ (by omega) (by omega)
  intro x
  let v (t : ℕ × ℕ) (i : ℕ) : ℝ := if rowblock i = t.1 then x i * rowscale i * ((LI c i t.2 : ℝ) - LI c nrows t.2) else 0
  let T := (range nrows).image rowblock ×ˢ range (ncols c)
  have key (i j : ℕ) (a : i ≤ j) (b : j < nrows) : 2 * ∑ t ∈ T, v t i * v t j ≤ x i * XU c i j * x j := by
    rw [sum_product, sum_eq_single_of_mem (rowblock j) (mem_image_of_mem _ (mem_range.2 b)) fun r _ hr => by simp [v, hr.symm], XU]
    --> ⊢ 2 * ∑ y ∈ range (ncols c), v (rowblock j, y) i * v (rowblock j, y) j ≤ (x i * if rowblock i ≠ rowblock j then 0 else (↑(distance c i nrows + distance c j nrows + if i = j then 1 + distance c i nrows / 68719476736 else 0) - ↑(distance c i j)) * rowscale i * rowscale j) * x j
    by_cases e : rowblock i = rowblock j
    swap; /-> e : ¬rowblock i = rowblock j -/ · simp [v, e]
    --> e : rowblock i = rowblock j
    generalize 1 + distance c i nrows / 68719476736 = m
    --> m : ℕ
    --> ⊢ … ≤ (x i * if rowblock i ≠ rowblock j then 0 else (↑(… + if i = j then m else 0) - ↑(distance c i j)) * rowscale i * rowscale j) * x j
    have : 2 * ∑ k ∈ range (ncols c), v (rowblock j, k) i * v (rowblock j, k) j =
        ((distance c i nrows : ℝ) + distance c j nrows - distance c i j) * (x i * rowscale i * (x j * rowscale j)) := by
      rw [dist i j a b.le, dist i _ (by omega) le_rfl, dist j _ b.le le_rfl, ← sum_add_distrib, ← sum_sub_distrib, sum_mul, mul_sum]
      --> ⊢ ∑ i_1 ∈ range (ncols c), 2 * (v (rowblock j, i_1) i * v (rowblock j, i_1) j) = ∑ i_1 ∈ range (ncols c), ((↑(LI c i i_1) - ↑(LI c nrows i_1)) ^ 2 + (↑(LI c j i_1) - ↑(LI c nrows i_1)) ^ 2 - (↑(LI c i i_1) - ↑(LI c j i_1)) ^ 2) * …
      exact scongr fun k _ => by simp only [v, e, if_true]; /-> k : ℕ;  x✝ : k < ncols c  ⊢ 2 * (x i * rowscale i * (↑(LI c i k) - ↑(LI c nrows k)) * (x j * rowscale j * (↑(LI c j k) - ↑(LI c nrows k)))) = ((↑(LI c i k) - ↑(LI c nrows k)) ^ 2 + (↑(LI c j k) - ↑(LI c nrows k)) ^ 2 - (↑(LI c i k) - ↑(LI c j k)) ^ 2) * … -/ ring
    rw [this, if_neg (not_not.2 e)]
    --> ⊢ (↑(distance c i nrows) + ↑(distance c j nrows) - ↑(distance c i j)) * (x i * rowscale i * (x j * rowscale j)) ≤ x i * (… * rowscale j) * x j
    split_ifs with d
    --> d : i = j  ⊢ … ≤ x i * ((↑(… + m) - ↑(distance c i j)) * rowscale i * rowscale j) * x j
    · subst d
      --> a : i ≤ i;  b : i < nrows;  e : rowblock i = rowblock i
      --> this : 2 * ∑ k ∈ range (ncols c), v (rowblock i, k) i * v (rowblock i, k) i = (↑(distance c i nrows) + ↑(distance c i nrows) - ↑(distance c i i)) * (x i * rowscale i * (x i * rowscale i))
      --> ⊢ (↑(distance c i nrows) + ↑(distance c i nrows) - ↑(distance c i i)) * (x i * rowscale i * (x i * rowscale i)) ≤ x i * ((↑(distance c i nrows + distance c i nrows + m) - ↑(distance c i i)) * rowscale i * rowscale i) * x i
      push_cast; /-> ⊢ … ≤ x i * ((↑(distance c i nrows) + ↑(distance c i nrows) + ↑m - ↑(distance c i i)) * rowscale i * rowscale i) * x i -/ linarith [mul_nonneg (Nat.cast_nonneg (α := ℝ) m) (mul_self_nonneg (x i * rowscale i))]
    --> d : ¬i = j  ⊢ … ≤ x i * ((↑(… + 0) - ↑(distance c i j)) * rowscale i * rowscale j) * x j
    · push_cast; /-> ⊢ … ≤ x i * ((↑(distance c i nrows) + ↑(distance c j nrows) + 0 - ↑(distance c i j)) * rowscale i * rowscale j) * x j -/ linarith
  calc (0 : ℝ) ≤ 2 * ∑ t ∈ T, (∑ i ∈ range nrows, v t i) * ∑ i ∈ range nrows, v t i := mul_nonneg zero_le_two (sum_nonneg fun _ _ => mul_self_nonneg _)
    _ = ∑ i ∈ range nrows, ∑ j ∈ range nrows, 2 * ∑ t ∈ T, v t i * v t j := by simp only [sum_mul_sum]; /-> ⊢ 2 * ∑ x ∈ T, ∑ i ∈ range nrows, ∑ j ∈ range nrows, v x i * v x j = … -/ simp only [sum_comm (s := T), mul_sum]
    _ ≤ _ := sum_le_sum fun i hi => sum_le_sum fun j hj => by
      --> i : ℕ;  hi : i ∈ range nrows;  j : ℕ;  hj : j ∈ range nrows
      --> ⊢ 2 * ∑ t ∈ T, v t i * v t j ≤ x i * XS c i j * x j
      rcases le_total i j with e | e
      --> e : i ≤ j
      · rw [XS, min_eq_left e, max_eq_right e]; /-> ⊢ 2 * ∑ t ∈ T, v t i * v t j ≤ x i * XU c i j * x j -/ exact key i j e (mem_range.1 hj)
      --> e : j ≤ i
      · rw [XS, min_eq_right e, max_eq_left e]; simp only [mul_comm (v _ i)]; /-> ⊢ 2 * ∑ x ∈ T, v x j * v x i ≤ x i * XU c j i * x j -/ linarith [key j i e (mem_range.1 hi)]

lemma sos (h : Facts) : 0 ≤ ∑ p ∈ range npat, ∑ q ∈ range npat, ∑ g ∈ range 4, ∑ a ∈ range (mult p), ∑ b ∈ range (mult q),
    weight p q * XG g (row p + a) (row q + b) * Mom S p q g a b := by
  let f (p q : ℕ) := ∑ g ∈ range 4, ∑ a ∈ range (mult p), ∑ b ∈ range (mult q), XG g (row p + a) (row q + b) * Mom S p q g a b
  have symm {p q : ℕ} (hp : p < npat) (hq : q < npat) (e : centre q = centre p) : f q p = f p q := by
    refine scongr fun g hg => sum_comm.trans (scongr fun a _ => scongr fun b _ => ?_)
    --> g : ℕ;  hg : g < 4;  a : ℕ;  x✝¹ : a < mult p;  b : ℕ;  x✝ : b < mult q
    --> ⊢ XG g (row q + b) (row p + a) * Mom S q p g b a = XG g (row p + a) (row q + b) * Mom S p q g a b
    have e1 := op_inner S h hp e (g := 0) (by omega) hg a b
    --> e1 : ∑ m ∈ range 3, S.ω (star (opr S p 0 a m) * opr S q g b m) = Mom S p q (both 0 g) a b
    have e2 := op_inner S h hq e.symm (k := 0) hg (by omega) b a
    --> e2 : ∑ m ∈ range 3, S.ω (star (opr S q g b m) * opr S p 0 a m) = Mom S q p (both g 0) b a
    rw [show both 0 g = g by unfold both; omega] at e1
    --> e1 : ∑ m ∈ range 3, S.ω (star (opr S p 0 a m) * opr S q g b m) = Mom S p q g a b
    rw [show both g 0 = g by unfold both; omega] at e2
    --> e2 : ∑ m ∈ range 3, S.ω (star (opr S q g b m) * opr S p 0 a m) = Mom S q p g b a
    rw [← e1, ← e2]
    --> ⊢ XG g (row q + b) (row p + a) * ∑ m ∈ range 3, S.ω (star (opr S q g b m) * opr S p 0 a m) = XG g (row p + a) (row q + b) * ∑ m ∈ range 3, S.ω (star (opr S p 0 a m) * opr S q g b m)
    simp only [XG, XS, min_comm (row q + b), max_comm (row q + b), S.swap (opr S q g b _)]
  let v (c χ m p a : ℕ) : A := if centre p = c then ∑ g ∈ range 4, chi χ g • opr S p g a m else 0
  have pos : 0 ≤ ∑ t ∈ range 2 ×ˢ range 4 ×ˢ range 3, ∑ p ∈ range npat, ∑ a ∈ range (mult p), ∑ q ∈ range npat, ∑ b ∈ range (mult q),
      XS t.2.1 (row p + a) (row q + b) * S.ω (star (v t.1 t.2.1 t.2.2 p a) * v t.1 t.2.1 t.2.2 q b) := sum_nonneg fun t ht => by
    --> t : ℕ × ℕ × ℕ;  ht : t ∈ range 2 ×ˢ range 4 ×ˢ range 3
    --> ⊢ 0 ≤ ∑ p ∈ range npat, ∑ a ∈ range (mult p), ∑ q ∈ range npat, ∑ b ∈ range (mult q), XS t.2.1 (row p + a) (row q + b) * S.ω (star (v t.1 t.2.1 t.2.2 p a) * v t.1 t.2.1 t.2.2 q b)
    simp only [mem_product, mem_range] at ht
    --> ht : t.1 < 2 ∧ t.2.1 < 4 ∧ t.2.2 < 3
    have := S.psd (gram_psd h ht.2.1) ((range npat).sigma fun p => range (mult p)) (fun x => row x.1 + x.2)
      (fun x hx => by simp only [mem_sigma, mem_range] at hx; have := (h.pat _ hx.1).2.1; omega) fun x => v t.1 t.2.1 t.2.2 x.1 x.2
    --> this : 0 ≤ ∑ i ∈ (range npat).sigma fun p => range (mult p), ∑ j ∈ (range npat).sigma fun p => range (mult p), XS t.2.1 (row i.fst + i.snd) (row j.fst + j.snd) * S.ω (star (v t.1 t.2.1 t.2.2 i.fst i.snd) * v t.1 t.2.1 t.2.2 j.fst j.snd)
    simpa only [sum_sigma] using this
  have key : 0 ≤ ∑ p ∈ range npat, ∑ q ∈ range npat, 2 * (weight p q * f p q + weight q p * f q p) := by
    refine pos.trans_eq ?_
    --> ⊢ ∑ t ∈ range 2 ×ˢ range 4 ×ˢ range 3, ∑ p ∈ range npat, ∑ a ∈ range (mult p), ∑ q ∈ range npat, ∑ b ∈ range (mult q), XS t.2.1 (row p + a) (row q + b) * S.ω (star (v t.1 t.2.1 t.2.2 p a) * v t.1 t.2.1 t.2.2 q b) = …
    simp only [sum_comm (s := range 2 ×ˢ range 4 ×ˢ range 3)]
    --> ⊢ ∑ x ∈ range npat, ∑ x_1 ∈ range (mult x), ∑ x_2 ∈ range npat, ∑ y ∈ range (mult x_2), ∑ x_3 ∈ range 2 ×ˢ range 4 ×ˢ range 3, XS x_3.2.1 (row x + x_1) (row x_2 + y) * S.ω (star (v x_3.1 x_3.2.1 x_3.2.2 x x_1) * v x_3.1 x_3.2.1 x_3.2.2 x_2 y) = …
    refine scongr fun p hp => sum_comm.trans (scongr fun q hq => ?_)
    --> p : ℕ;  hp : p < npat;  q : ℕ;  hq : q < npat
    --> ⊢ ∑ x ∈ range (mult p), ∑ y ∈ range (mult q), ∑ x_1 ∈ range 2 ×ˢ range 4 ×ˢ range 3, XS x_1.2.1 (row p + x) (row q + y) * S.ω (star (v x_1.1 x_1.2.1 x_1.2.2 p x) * v x_1.1 x_1.2.1 x_1.2.2 q y) = …
    by_cases e : centre q = centre p
    --> e : centre q = centre p
    · have w : (weight p q : ℝ) + weight q p = 2 := by norm_cast; unfold weight; /-> ⊢ ((if centre p ≠ centre q ∨ q < p then 0 else if p = q then 1 else 2) + if centre q ≠ centre p ∨ p < q then 0 else if q = p then 1 else 2) = 2 -/ split_ifs <;> omega
      rw [symm hp hq e, ← add_mul, w]
      --> ⊢ … = 2 * (2 * f p q)
      simp only [f, sum_comm (s := range 4), mul_sum]
      --> ⊢ … = ∑ x ∈ range (mult p), ∑ x_1 ∈ range (mult q), ∑ i ∈ range 4, 2 * (2 * (XG i (row p + x) (row q + x_1) * Mom S p q i x x_1))
      refine scongr fun a _ => scongr fun b _ => ?_
      --> a : ℕ;  x✝¹ : a < mult p;  b : ℕ;  x✝ : b < mult q
      --> ⊢ ∑ x ∈ range 2 ×ˢ range 4 ×ˢ range 3, XS x.2.1 (row p + a) (row q + b) * S.ω (star (v x.1 x.2.1 x.2.2 p a) * v x.1 x.2.1 x.2.2 q b) = ∑ i ∈ range 4, 2 * (2 * (XG i (row p + a) (row q + b) * Mom S p q i a b))
      rw [sum_product, sum_eq_single_of_mem (centre p) (mem_range.2 (h.pat p hp).1) (fun c _ hc => by simp [v, hc.symm]), sum_product]
      --> ⊢ ∑ x ∈ range 4, ∑ y ∈ range 3, XS (centre p, x, y).2.1 (row p + a) (row q + b) * S.ω (star (v (centre p, x, y).1 (centre p, x, y).2.1 (centre p, x, y).2.2 p a) * v (centre p, x, y).1 (centre p, x, y).2.1 (centre p, x, y).2.2 q b) = …
      have k (χ : ℕ) : ∑ m ∈ range 3, S.ω (star (v (centre p) χ m p a) * v (centre p) χ m q b) =
          ∑ g ∈ range 4, ∑ k ∈ range 4, chi χ g * chi χ k * Mom S p q (both g k) a b := by
        simp only [v, e, if_true, S.expand]
        --> ⊢ ∑ x ∈ range 3, ∑ i ∈ range 4, ∑ j ∈ range 4, chi χ i * chi χ j * S.ω (star (opr S p i a x) * opr S q j b x) = …
        refine sum_comm.trans (scongr fun g hg => sum_comm.trans (scongr fun k hk => ?_))
        --> g : ℕ;  hg : g < 4;  k : ℕ;  hk : k < 4
        --> ⊢ ∑ x ∈ range 3, chi χ g * chi χ k * S.ω (star (opr S p g a x) * opr S q k b x) = …
        rw [← mul_sum, op_inner S h hp e hg hk]
      simp only [← mul_sum, k]
      --> ⊢ ∑ x ∈ range 4, XS x (row p + a) (row q + b) * ∑ g ∈ range 4, ∑ k ∈ range 4, chi x g * chi x k * Mom S p q (both g k) a b = 2 * (2 * ∑ i ∈ range 4, XG i (row p + a) (row q + b) * Mom S p q i a b)
      simp [sum_range_succ, XG, chi, sg, both]
      ring
    --> e : ¬centre q = centre p
    · rw [show weight p q = 0 by simp [weight, Ne.symm e], show weight q p = 0 by simp [weight, e]]
      --> ⊢ … = 2 * (↑0 * f p q + ↑0 * f q p)
      refine (sum_eq_zero fun a _ => sum_eq_zero fun b _ => sum_eq_zero fun t _ => ?_).trans (by simp)
      --> a : ℕ;  x✝² : a ∈ range (mult p);  b : ℕ;  x✝¹ : b ∈ range (mult q);  t : ℕ × ℕ × ℕ
      --> x✝ : t ∈ range 2 ×ˢ range 4 ×ˢ range 3
      --> ⊢ XS t.2.1 (row p + a) (row q + b) * S.ω (star (v t.1 t.2.1 t.2.2 p a) * v t.1 t.2.1 t.2.2 q b) = 0
      by_cases c : centre p = t.1
      --> c : centre p = t.1
      · simp [v, c ▸ e]
      --> c : ¬centre p = t.1
      · simp [v, c]
  simp only [← mul_sum, sum_add_distrib] at key
  --> key : 0 ≤ 2 * (∑ x ∈ range npat, ∑ x_1 ∈ range npat, ↑(weight x x_1) * f x x_1 + ∑ x ∈ range npat, ∑ x_1 ∈ range npat, ↑(weight x_1 x) * f x_1 x)
  rw [sum_comm (f := fun p q => weight q p * f q p)] at key
  --> key : 0 ≤ 2 * (… + ∑ y ∈ range npat, ∑ x ∈ range npat, ↑(weight y x) * f y x)
  simp only [mul_assoc, ← mul_sum]
  --> ⊢ 0 ≤ ∑ x ∈ range npat, ∑ x_1 ∈ range npat, ↑(weight x x_1) * ∑ i ∈ range 4, ∑ i_1 ∈ range (mult x), ∑ i_2 ∈ range (mult x_1), XG i (row x + i_1) (row x_1 + i_2) * Mom S x x_1 i i_1 i_2
  linarith

lemma op_single (h : Facts) {p m : ℕ} (hp : p < 7) (hm : m < 3) :
    opr S p 0 0 m = S.e (place p / 7) (place p % 7) (letter (if p / 2 = 1 then 6 else 2) m) := by
  obtain ⟨c, m1, t⟩ := h.single.2 p hp
  --> c : centre p = 0;  m1 : mult p = 1
  --> t : ∀ x < 49, TP p 0 x = if x = place p then if p / 2 = 1 then 6 else 2 else 0
  obtain ⟨j0, j1, -⟩ := h.path p (hp.trans_le h.single.1) 0 (by omega) 0 (by omega)
  --> j0 : JW p 0 0 0 = 0;  j1 : JW p 0 0 49 = 1
  have x49 : place p < 49 := by unfold place; /-> ⊢ (if p < 4 then 24 + p % 2 else if p = 4 then 17 else if p = 5 then 31 else 26) < 49 -/ split_ifs <;> omega
  obtain ⟨s0, s2, s6, -⟩ := h.letters
  --> s0 : sp 0 = 0;  s2 : sp 2 = 1;  s6 : sp 6 = 1
  have t1 : (if p / 2 = 1 then 6 else 2) ≠ 0 ∧ sp (if p / 2 = 1 then 6 else 2) = 1 := by split_ifs <;> simp [s2, s6]
  generalize (if p / 2 = 1 then 6 else 2) = τ, place p = x at t t1 x49 ⊢
  --> τ x : ℕ;  t : ∀ x_1 < 49, TP p 0 x_1 = if x_1 = x then τ else 0;  t1 : τ ≠ 0 ∧ sp τ = 1;  x49 : x < 49
  --> ⊢ opr S p 0 0 m = (S.e (x / 7) (x % 7)) (letter τ m)
  have cn : ∀ n ≤ 49, CN p 0 n = if n ≤ x then 0 else 1 := by
    intro n hn
    --> n : ℕ;  hn : n ≤ 49
    induction n with
    --> hn : 0 ≤ 49  ⊢ CN p 0 0 = if 0 ≤ x then 0 else 1
    | zero => simp [CN_z]
    --> ih : n ≤ 49 → CN p 0 n = if n ≤ x then 0 else 1;  hn : n + 1 ≤ 49
    --> ⊢ CN p 0 (n + 1) = if n + 1 ≤ x then 0 else 1
    | succ n ih => rw [CN_s, ih (by omega), t n hn]; /-> ⊢ (if n ≤ x then 0 else 1) + min (if n = x then τ else 0) 1 = if n + 1 ≤ x then 0 else 1 -/ split_ifs <;> omega
  have jw (n) (hn : n ≤ 49) : JW p 0 0 n = if n ≤ x then 0 else 1 := by
    rw [JW, CN_z] at j0; rw [JW, cn 49 le_rfl, if_neg (by omega)] at j1
    --> j0 : upath (uof p 0) 0 0 = 0;  j1 : upath (uof p 0) 0 1 = 1
    rw [JW, cn n hn]; /-> ⊢ upath (uof p 0) 0 (if n ≤ x then 0 else 1) = if n ≤ x then 0 else 1 -/ split_ifs <;> assumption
  have one : letter 0 0 = 1 := by ext i k; simp [letter, (h.explicit i i.2 k k.2).1, eye, Matrix.one_apply, Fin.ext_iff]
  have key : ∀ n ≤ 49, ∀ m < 2 * JW p 0 0 n + 1, evn (fun x => sp (TP p 0 x)) (JW p 0 0) n m
      (fun α => oprod (fun y => S.e (y / 7) (y % 7) (letter (TP p 0 y) (α y))) n) = if n ≤ x then 1 else S.e (x / 7) (x % 7) (letter τ m) := by
    intro n hn
    --> n : ℕ;  hn : n ≤ 49
    induction n with
    --> hn : 0 ≤ 49
    --> ⊢ ∀ m < 2 * JW p 0 0 0 + 1, (evn (fun x => sp (TP p 0 x)) (JW p 0 0) 0 m fun α => oprod … 0) = if 0 ≤ x then 1 else (S.e (x / 7) (x % 7)) (letter τ m)
    | zero => simp [evn_z, oprod_z]
    | succ n ih =>
      --> ih : n ≤ 49 → ∀ m < 2 * JW p 0 0 n + 1, (evn (fun x => sp (TP p 0 x)) (JW p 0 0) n m fun α => oprod (fun y => (S.e (y / 7) (y % 7)) (letter (TP p 0 y) (α y))) n) = if n ≤ x then 1 else (S.e (x / 7) (x % 7)) (letter τ m)
      --> hn : n + 1 ≤ 49
      --> ⊢ ∀ m < 2 * JW p 0 0 (n + 1) + 1, (evn (fun x => sp (TP p 0 x)) (JW p 0 0) (n + 1) m fun α => oprod … (n + 1)) = if n + 1 ≤ x then 1 else (S.e (x / 7) (x % 7)) (letter τ m)
      intro m hm
      --> hm✝ : m✝ < 3;  hm : m < 2 * JW p 0 0 (n + 1) + 1
      have up (α : ℕ → ℕ) (a : ℕ) : oprod (fun y => S.e (y / 7) (y % 7) (letter (TP p 0 y) (update α n a y))) n =
        oprod (fun y => S.e (y / 7) (y % 7) (letter (TP p 0 y) (α y))) n := oprod_congr fun x hx => by simp only [update_of_ne hx.ne]
      simp only [evn_s, oprod_s, up, update_self, evn_mul]
      --> ⊢ ∑ x ∈ range (2 * JW p 0 0 n + 1), ∑ x_1 ∈ range (2 * sp (TP p 0 n) + 1), W (JW p 0 0 n) (sp (TP p 0 n)) (JW p 0 0 (n + 1)) x x_1 m • ((evn (fun x => sp (TP p 0 x)) (JW p 0 0) n x fun α => oprod … n) * (S.e (n / 7) (n % 7)) (letter (TP p 0 n) x_1)) = …
      rw [scongr fun k hk => by rw [ih (by omega) k hk]]
      --> ⊢ ∑ i ∈ range (2 * JW p 0 0 n + 1), ∑ x_1 ∈ range (2 * sp (TP p 0 n) + 1), W (JW p 0 0 n) (sp (TP p 0 n)) (JW p 0 0 (n + 1)) i x_1 m • ((if n ≤ x then 1 else (S.e (x / 7) (x % 7)) (letter τ i)) * …) = …
      rw [jw _ hn] at hm ⊢
      --> hm : m < (2 * if n + 1 ≤ x then 0 else 1) + 1
      --> ⊢ ∑ i ∈ range (2 * JW p 0 0 n + 1), ∑ x_1 ∈ range (2 * sp (TP p 0 n) + 1), W (JW p 0 0 n) (sp (TP p 0 n)) (if n + 1 ≤ x then 0 else 1) i x_1 m • … = …
      rw [jw n (by omega), t n hn]
      --> ⊢ ∑ i ∈ range ((2 * if n ≤ x then 0 else 1) + 1), ∑ x_1 ∈ range (2 * sp (if n = x then τ else 0) + 1), W (if n ≤ x then 0 else 1) (sp (if n = x then τ else 0)) (if n + 1 ≤ x then 0 else 1) i x_1 m • (… * (S.e (n / 7) (n % 7)) (letter (if n = x then τ else 0) x_1)) = …
      rcases lt_trichotomy n x with e | rfl | e
      --> e : n < x
      · rw [if_pos (show n + 1 ≤ x from e)] at hm
        --> hm : m < 2 * 0 + 1
        obtain rfl : m = 0 := by omega
        --> ⊢ ∑ i ∈ …, ∑ x_1 ∈ …, W (if n ≤ x then 0 else 1) (sp (if n = x then τ else 0)) (if n + 1 ≤ x then 0 else 1) i x_1 0 • … = if n + 1 ≤ x then 1 else (S.e (x / 7) (x % 7)) (letter τ 0)
        simp [e, e.le, e.ne, s0, one, h.W0 0 (by omega) 0 (by omega) 0 (by omega), eye]
      --> t : ∀ x < 49, TP p 0 x = if x = n then τ else 0;  x49 : n < 49
      --> cn : ∀ n_1 ≤ 49, CN p 0 n_1 = if n_1 ≤ n then 0 else 1
      --> jw : ∀ n_1 ≤ 49, JW p 0 0 n_1 = if n_1 ≤ n then 0 else 1
      --> ih : n ≤ 49 → ∀ m < 2 * JW p 0 0 n + 1, … = if n ≤ n then 1 else (S.e (n / 7) (n % 7)) (letter τ m)
      --> hm : m < (2 * if n + 1 ≤ n then 0 else 1) + 1
      --> ⊢ ∑ i ∈ range ((2 * if n ≤ n then 0 else 1) + 1), ∑ x ∈ range (2 * sp (if n = n then τ else 0) + 1), W (if n ≤ n then 0 else 1) (sp (if n = n then τ else 0)) (if n + 1 ≤ n then 0 else 1) i x m • ((if n ≤ n then 1 else (S.e (n / 7) (n % 7)) (letter τ i)) * (S.e (n / 7) (n % 7)) (letter (if n = n then τ else 0) x)) = if n + 1 ≤ n then 1 else (S.e (n / 7) (n % 7)) (letter τ m)
      · simp only [le_refl, if_true, Nat.not_succ_le_self, if_false, t1.2, mul_zero, zero_add, sum_range_one, one_mul] at hm ⊢
        --> hm : m < 2 * 1 + 1
        --> ⊢ ∑ x ∈ range (2 * 1 + 1), W 0 1 1 0 x m • (S.e (n / 7) (n % 7)) (letter τ x) = (S.e (n / 7) (n % 7)) (letter τ m)
        rw [scongr fun a ha => by rw [(h.W1 a ha m hm).1]]
        --> ⊢ ∑ i ∈ range (2 * 1 + 1), eye i m • (S.e (n / 7) (n % 7)) (letter τ i) = (S.e (n / 7) (n % 7)) (letter τ m)
        simp [eye, show m < 3 from hm]
      --> e : x < n
      · simp only [e.not_ge, e.ne', show ¬n + 1 ≤ x by omega, if_false, s0, mul_zero, zero_add, sum_range_one, one, map_one, mul_one] at hm ⊢
        --> hm : m < 2 + 1
        --> ⊢ ∑ x_1 ∈ range (2 + 1), W 1 0 1 x_1 0 m • (S.e (x / 7) (x % 7)) (letter τ x_1) = (S.e (x / 7) (x % 7)) (letter τ m)
        rw [scongr fun a ha => by rw [h.W0 1 (by omega) a ha m hm]]
        --> ⊢ ∑ i ∈ range (2 + 1), eye i m • (S.e (x / 7) (x % 7)) (letter τ i) = (S.e (x / 7) (x % 7)) (letter τ m)
        simp [eye, show m < 3 from hm]
  simp only [opr, ev, act_zero, OP, c, add_zero, str]
  --> ⊢ (evn (fun x => sp (TP p 0 x)) (JW p 0 0) 49 m fun α => oprod (fun x => (S.e (x / 7) (x % 7)) (letter (TP p 0 x) (α x))) 49) = (S.e (x / 7) (x % 7)) (letter τ m)
  rw [key 49 le_rfl m (by omega), if_neg (by omega)]

def gram (u v t u' v' t' : ℕ) : ℝ := ∑ m ∈ range 3, S.ω (star (S.e u v (letter t m)) * S.e u' v' (letter t' m))
lemma gram_swap (u v t u' v' t' : ℕ) : gram S u v t u' v' t' = gram S u' v' t' u v t := scongr fun _ _ => S.swap _ _
/-- The exchange of the spin `s = ±1` of one dimer with both spins of another. -/
def bond (s : ℝ) (u v u' v' : ℕ) : ℝ := gram S u v 2 u' v' 2 / 2 - s * gram S u v 6 u' v' 2

def Lmat : Fin 3 → M4 := ![!![0,0,0,0; 0,0,0,0; 0,0,0,-1; 0,0,1,0], !![0,0,0,0; 0,0,0,1; 0,0,0,0; 0,-1,0,0], !![0,0,0,0; 0,0,-1,0; 0,1,0,0; 0,0,0,0]]
def Kgen : Fin 3 → M4 := ![!![0,-1,0,0; 1,0,0,0; 0,0,0,0; 0,0,0,0], !![0,0,-1,0; 0,0,0,0; 1,0,0,0; 0,0,0,0], !![0,0,0,-1; 0,0,0,0; 0,0,0,0; 1,0,0,0]]
lemma letter_L (h : Facts) (a : Fin 3) : letter 2 a = Lmat a := by
  ext i j; rw [letter, Matrix.of_apply, ((h.explicit i i.2 j j.2).2 a a.2).2]
  --> i j : Fin 4
  --> ⊢ eye (↑i) ((↑a + 2) % 3 + 1) * eye (↑j) ((↑a + 1) % 3 + 1) - eye (↑j) ((↑a + 2) % 3 + 1) * eye (↑i) ((↑a + 1) % 3 + 1) = Lmat a i j
  fin_cases a <;> fin_cases i <;> fin_cases j <;> simp [eye, Lmat]
lemma letter_K (h : Facts) (a : Fin 3) : star (letter 6 a) - letter 6 a = Kgen a := by
  ext i j
  --> i j : Fin 4  ⊢ (star (letter 6 ↑a) - letter 6 ↑a) i j = Kgen a i j
  simp only [letter, Matrix.sub_apply, Matrix.star_apply, Matrix.of_apply, ((h.explicit i i.2 j j.2).2 a a.2).1, ((h.explicit j j.2 i i.2).2 a a.2).1]
  --> ⊢ star (eye (↑j) 0 * eye (↑i) (↑a + 1)) - eye (↑i) 0 * eye (↑j) (↑a + 1) = Kgen a i j
  fin_cases a <;> fin_cases i <;> fin_cases j <;> simp [eye, Kgen]
lemma gram_rho (h : Facts) (u v : ℕ) : gram S u v 2 u v 2 = 2 * rho S u v := by
  have : ∑ a, star (Lmat a) * Lmat a = (2 : ℝ) • (1 - P0) := by
    ext i j; simp only [Matrix.sum_apply, Matrix.mul_apply, Matrix.star_apply]
    --> i j : Fin 4  ⊢ ∑ c, ∑ j_1, star (Lmat c j_1 i) * Lmat c j_1 j = (2 • (1 - P0)) i j
    fin_cases i <;> fin_cases j <;> simp [Fin.sum_univ_succ, Lmat, P0] <;> norm_num
  simp only [gram, sum_range, letter_L h, ← map_star, ← map_mul, ← map_sum, this, map_smul, rho, smul_eq_mul]

theorem cell_bound (h : Facts) (hd : 0 < delta) : 0 ≤ (lam + ∑ z ∈ range ngroups, loss z) * (rho S 3 3 + delta * rho S 3 4) +
    (bond S 1 3 3 4 3 + bond S (-1) 3 3 2 3 + bond S 1 3 4 3 5 + bond S (-1) 3 4 3 3) := by
  have r := residual S h hd
  --> r : ∑ p ∈ range npat, ∑ q ∈ range npat, ∑ g ∈ range 4, ∑ a ∈ range (mult p), ∑ b ∈ range (mult q), XR p q g a b * Mom S p q g a b ≤ (∑ z ∈ range ngroups, loss z) * (rho S 3 3 + delta * rho S 3 4)
  have s := sos S h
  --> s : 0 ≤ ∑ p ∈ range npat, ∑ q ∈ range npat, ∑ g ∈ range 4, ∑ a ∈ range (mult p), ∑ b ∈ range (mult q), ↑(weight p q) * XG g (row p + a) (row q + b) * Mom S p q g a b
  simp only [XR, sub_mul, sum_sub_distrib] at r
  --> r : ∑ x ∈ range npat, ∑ x_1 ∈ range npat, ∑ x_2 ∈ range 4, ∑ x_3 ∈ range (mult x), ∑ x_4 ∈ range (mult x_1), ↑(weight x x_1) * XG x_2 (row x + x_3) (row x_1 + x_4) * Mom S x x_1 x_2 x_3 x_4 - ∑ x ∈ range npat, ∑ x_1 ∈ range npat, ∑ x_2 ∈ range 4, ∑ x_3 ∈ range (mult x), ∑ x_4 ∈ range (mult x_1), (if x_1 < 7 ∧ x ≤ x_1 ∧ x_2 = 0 then target x x_1 else 0) * Mom S x x_1 x_2 x_3 x_4 ≤ …
  have t : ∑ p ∈ range npat, ∑ q ∈ range npat, ∑ g ∈ range 4, ∑ a ∈ range (mult p), ∑ b ∈ range (mult q),
      (if q < 7 ∧ p ≤ q ∧ g = 0 then target p q else 0) * Mom S p q g a b = ∑ p ∈ range 7, ∑ q ∈ range 7,
      (if p ≤ q then target p q else 0) * gram S (place p / 7) (place p % 7) (if p / 2 = 1 then 6 else 2) (place q / 7) (place q % 7) (if q / 2 = 1 then 6 else 2) := by
    refine (sum_subset (range_mono h.single.1) fun p _ hp => ?_).symm.trans (scongr fun p hp =>
      (sum_subset (range_mono h.single.1) fun q _ hq => ?_).symm.trans (scongr fun q hq => ?_))
    --> p : ℕ;  x✝ : p ∈ range npat;  hp : p ∉ range 7
    --> ⊢ ∑ q ∈ range npat, ∑ g ∈ range 4, ∑ a ∈ range (mult p), ∑ b ∈ range (mult q), (if q < 7 ∧ p ≤ q ∧ g = 0 then target p q else 0) * Mom S p q g a b = 0
    · rw [mem_range] at hp; /-> hp : ¬p < 7 -/ exact sum_eq_zero fun q _ => sum_eq_zero fun g _ => by rw [if_neg (by omega)]; /-> q : ℕ;  x✝¹ : q ∈ range npat;  g : ℕ;  x✝ : g ∈ range 4  ⊢ ∑ a ∈ range (mult p), ∑ b ∈ range (mult q), 0 * Mom S p q g a b = 0 -/ simp
    --> p : ℕ;  hp : p < 7;  q : ℕ;  x✝ : q ∈ range npat;  hq : q ∉ range 7
    --> ⊢ ∑ g ∈ range 4, ∑ a ∈ range (mult p), ∑ b ∈ range (mult q), (if q < 7 ∧ p ≤ q ∧ g = 0 then target p q else 0) * Mom S p q g a b = 0
    · rw [mem_range] at hq; /-> hq : ¬q < 7 -/ simp [hq]
    --> p : ℕ;  hp : p < 7;  q : ℕ;  hq : q < 7
    --> ⊢ ∑ g ∈ range 4, ∑ a ∈ range (mult p), ∑ b ∈ range (mult q), (if q < 7 ∧ p ≤ q ∧ g = 0 then target p q else 0) * Mom S p q g a b = (if p ≤ q then target p q else 0) * gram S (place p / 7) (place p % 7) (if p / 2 = 1 then 6 else 2) (place q / 7) (place q % 7) (if q / 2 = 1 then 6 else 2)
    obtain ⟨c1, m1, -⟩ := h.single.2 p hp
    --> c1 : centre p = 0;  m1 : mult p = 1
    obtain ⟨c2, m2, -⟩ := h.single.2 q hq
    --> c2 : centre q = 0;  m2 : mult q = 1
    rw [sum_eq_single_of_mem 0 (by simp) (fun g _ hg => by simp [hg]), m1, m2]
    --> ⊢ ∑ a ∈ range 1, ∑ b ∈ range 1, (if q < 7 ∧ p ≤ q ∧ 0 = 0 then target p q else 0) * Mom S p q 0 a b = …
    have e : _ = Mom S p q 0 0 0 := op_inner S h (hp.trans_le h.single.1) (c2.trans c1.symm) (g := 0) (k := 0) (by omega) (by omega) 0 0
    --> e : ∑ m ∈ range 3, S.ω (star (opr S p 0 0 m) * opr S q 0 0 m) = Mom S p q 0 0 0
    simp only [sum_range_one, hq, true_and, and_true, ← e]
    --> ⊢ (if p ≤ q then target p q else 0) * ∑ m ∈ range 3, S.ω (star (opr S p 0 0 m) * opr S q 0 0 m) = …
    exact congrArg _ (scongr fun m hm => by rw [op_single S h hp hm, op_single S h hq hm])
  conv_rhs at t => simp [sum_range_succ, target, place, gram_rho S h]
  --> t : … = lam / 2 * (2 * rho S 3 3) + 2⁻¹ * gram S 3 3 2 3 4 2 + gram S 3 3 2 3 4 6 + 2⁻¹ * gram S 3 3 2 2 3 2 + 2⁻¹ * gram S 3 3 2 4 3 2 + (lam * delta / 2 * (2 * rho S 3 4) + 2⁻¹ * gram S 3 4 2 3 5 2) + (gram S 3 3 6 2 3 2 + -gram S 3 3 6 4 3 2) + -gram S 3 4 6 3 5 2
  simp only [bond, gram_swap S 3 4 _ 3 3]
  --> ⊢ 0 ≤ … + (gram S 3 3 2 4 3 2 / 2 - 1 * gram S 3 3 6 4 3 2 + (gram S 3 3 2 2 3 2 / 2 - -1 * gram S 3 3 6 2 3 2) + (gram S 3 4 2 3 5 2 / 2 - 1 * gram S 3 4 6 3 5 2) + (gram S 3 3 2 3 4 2 / 2 - -1 * gram S 3 3 2 3 4 6))
  linarith

end SS
end

/-! ## Back to the spins on the torus -/
noncomputable section
namespace SS
open Finset Function
open scoped Matrix

/-- A part `B` of a configuration `C`, which can be read and replaced. -/
structure Part (C B : Type) where
  get : C → B
  put : C → B → C
  get_put : ∀ s b, get (put s b) = b
  put_get : ∀ s, put s (get s) = s
  put_put : ∀ s a b, put (put s a) b = put s b

section
variable {C B : Type} [Fintype C] [DecidableEq C] [Fintype B] [DecidableEq B]
def Part.emb (p : Part C B) (M : Matrix B B ℂ) : Matrix C C ℂ := .of fun s t => if p.put s (p.get t) = t then M (p.get s) (p.get t) else 0
lemma Part.emb_apply (p : Part C B) (M : Matrix B B ℂ) (ψ : C → ℂ) (s : C) : (p.emb M *ᵥ ψ) s = ∑ b, M (p.get s) b * ψ (p.put s b) := by
  refine (Fintype.sum_of_injective (p.put s) (fun a b e => by rw [← p.get_put s a, e, p.get_put]) _ _ (fun t ht => ?_) fun b => ?_).symm
  --> t : C;  ht : t ∉ Set.range (p.put s)  ⊢ (fun j => p.emb M s j) t * ψ t = 0
  · have : p.put s (p.get t) ≠ t := fun e => ht ⟨_, e⟩
    simp [emb, this]
  --> b : B  ⊢ M (p.get s) b * ψ (p.put s b) = (fun j => p.emb M s j) (p.put s b) * ψ (p.put s b)
  · simp [emb, p.get_put]
lemma ext_vec {M N : Matrix C C ℂ} (h : ∀ ψ s, (M *ᵥ ψ) s = (N *ᵥ ψ) s) : M = N := by
  ext s t; /-> s t : C  ⊢ M s t = N s t -/ simpa using h (Pi.single t 1) s
lemma Part.emb_mul (p : Part C B) (M N : Matrix B B ℂ) : p.emb (M * N) = p.emb M * p.emb N := ext_vec fun ψ s => by
  --> ⊢ (p.emb (M * N) *ᵥ ψ) s = ((p.emb M * p.emb N) *ᵥ ψ) s
  simp only [← Matrix.mulVec_mulVec, emb_apply, p.get_put, p.put_put, Matrix.mul_apply, sum_mul, mul_sum, mul_assoc]
  --> ⊢ ∑ b, ∑ x, M (p.get s) x * (N x b * ψ (p.put s b)) = ∑ x, ∑ i, M (p.get s) x * (N x i * ψ (p.put s i))
  exact sum_comm
def Part.hom (p : Part C B) : Matrix B B ℂ →⋆ₐ[ℝ] Matrix C C ℂ where
  toAlgHom := AlgHom.ofLinearMap
    { toFun := p.emb
      map_add' := fun M N => by ext; simp [emb]; /-> i✝ j✝ : C  ⊢ (if p.put i✝ (p.get j✝) = j✝ then M (p.get i✝) (p.get j✝) + N (p.get i✝) (p.get j✝) else 0) = (if p.put i✝ (p.get j✝) = j✝ then M (p.get i✝) (p.get j✝) else 0) + if p.put i✝ (p.get j✝) = j✝ then N (p.get i✝) (p.get j✝) else 0 -/ split_ifs <;> simp
      map_smul' := fun c M => by ext; simp [emb] }
    (ext_vec fun ψ s => by simp [emb_apply, Matrix.one_apply, p.put_get]) p.emb_mul
  map_star' M := by
    --> ⊢ (↑↑(AlgHom.ofLinearMap { toFun := p.emb, map_add' := ⋯, map_smul' := ⋯ } ⋯ ⋯).toRingHom).toFun (star M) = star ((↑↑(AlgHom.ofLinearMap { toFun := p.emb, map_add' := ⋯, map_smul' := ⋯ } ⋯ ⋯).toRingHom).toFun M)
    change p.emb (star M) = star (p.emb M)
    ext s t
    --> s t : C  ⊢ p.emb (star M) s t = star (p.emb M) s t
    have k (s t : C) (e : p.put s (p.get t) = t) : p.put t (p.get s) = s := by rw [← e, p.put_put, p.put_get]
    have := k s t; have := k t s
    --> this✝ : p.put s (p.get t) = t → p.put t (p.get s) = s
    --> this : p.put t (p.get s) = s → p.put s (p.get t) = t
    simp only [emb, Matrix.star_apply, Matrix.of_apply]
    --> ⊢ (if p.put s (p.get t) = t then star (M (p.get t) (p.get s)) else 0) = star (if p.put t (p.get s) = s then M (p.get t) (p.get s) else 0)
    split_ifs <;> first | rfl | tauto | simp
lemma Part.hom_eq (p : Part C B) (M : Matrix B B ℂ) : p.hom M = p.emb M := rfl

def meanL (ψ : C → ℂ) : Matrix C C ℂ →ₗ[ℝ] ℝ where
  toFun M := mean M ψ
  map_add' M N := by simp [mean, Matrix.add_mulVec]
  map_smul' c M := by simp [mean, Matrix.smul_mulVec]
lemma meanL_eq (ψ : C → ℂ) (M) : meanL ψ M = (star ψ ⬝ᵥ M *ᵥ ψ).re := rfl
open scoped ComplexOrder in
lemma meanL_pos (ψ : C → ℂ) (M : Matrix C C ℂ) : 0 ≤ meanL ψ (star M * M) :=
  (Matrix.posSemidef_conjTranspose_mul_self M).re_dotProduct_nonneg ψ
lemma meanL_star (ψ : C → ℂ) (M : Matrix C C ℂ) : meanL ψ (star M) = meanL ψ M := by
  rw [meanL_eq, meanL_eq, Matrix.dotProduct_mulVec, Matrix.star_eq_conjTranspose, ← Matrix.star_mulVec, Matrix.star_dotProduct]; rfl
end

abbrev Two := Fin 2 × Fin 2
/-- The singlet and the three triplets, times `√2`. -/
def bell : Matrix Two (Fin 4) ℂ := .of fun s i =>
  ![![![0, Complex.I, 1, 0], ![1, 0, 0, -Complex.I]], ![![-1, 0, 0, -Complex.I], ![0, -Complex.I, 1, 0]]] s.1 s.2 i
def toTwo (B : M4) : Matrix Two Two ℂ := (1 / 2 : ℝ) • (bell * B.map Complex.ofRealHom * bellᴴ)
lemma toTwo_apply (B : M4) (s t : Two) : toTwo B s t = (∑ j, ∑ i, bell s i * B i j * star (bell t j)) / 2 := by
  simp [toTwo, Matrix.mul_apply, sum_mul]; /-> ⊢ 2⁻¹ * ∑ j, ∑ i, bell s i * ↑(B i j) * (starRingEnd ℂ) (bell t j) = (∑ x, ∑ x_1, bell s x_1 * ↑(B x_1 x) * (starRingEnd ℂ) (bell t x)) / 2 -/ ring
def twoHom : M4 →⋆ₐ[ℝ] Matrix Two Two ℂ where
  toAlgHom := AlgHom.ofLinearMap
    { toFun := toTwo
      map_add' := fun M N => by ext; simp [toTwo_apply, Fin.sum_univ_four]; /-> i✝ j✝ : Two  ⊢ (long) -/ ring
      map_smul' := fun c M => by ext; simp [toTwo_apply, Fin.sum_univ_four]; ring }
    (by ext ⟨a, b⟩ ⟨c, d⟩; /-> a b c d : Fin 2  ⊢ { toFun := toTwo, map_add' := ⋯, map_smul' := ⋯ } 1 (a, b) (c, d) = 1 (a, b) (c, d) -/ fin_cases a <;> fin_cases b <;> fin_cases c <;> fin_cases d <;> simp [toTwo_apply, Fin.sum_univ_four, bell, Matrix.one_apply])
    (fun M N => by
      --> ⊢ { toFun := toTwo, map_add' := ⋯, map_smul' := ⋯ } (M * N) = { toFun := toTwo, map_add' := ⋯, map_smul' := ⋯ } M * { toFun := toTwo, map_add' := ⋯, map_smul' := ⋯ } N
      have e : bellᴴ * bell = (2 : ℝ) • 1 := by
        ext i j; /-> i j : Fin 4  ⊢ (bellᴴ * bell) i j = (2 • 1) i j -/ fin_cases i <;> fin_cases j <;> simp [Matrix.mul_apply, Fintype.sum_prod_type, bell] <;> norm_num
      change toTwo _ = toTwo _ * toTwo _
      --> ⊢ toTwo (M * N) = toTwo M * toTwo N
      simp only [toTwo, Matrix.map_mul, Matrix.smul_mul, Matrix.mul_smul, Matrix.mul_assoc]
      --> ⊢ (1 / 2) • (bell * (Matrix.map M ⇑Complex.ofRealHom * (Matrix.map N ⇑Complex.ofRealHom * bellᴴ))) = (1 / 2) • (1 / 2) • (bell * (Matrix.map M ⇑Complex.ofRealHom * (bellᴴ * (bell * (Matrix.map N ⇑Complex.ofRealHom * bellᴴ)))))
      rw [← Matrix.mul_assoc bellᴴ, e]
      --> ⊢ … = (1 / 2) • (1 / 2) • (bell * (Matrix.map M ⇑Complex.ofRealHom * (2 • 1 * …)))
      simp [smul_smul])
  map_star' M := by
    --> ⊢ (↑↑(AlgHom.ofLinearMap { toFun := toTwo, map_add' := ⋯, map_smul' := ⋯ } ⋯ ⋯).toRingHom).toFun (star M) = star ((↑↑(AlgHom.ofLinearMap { toFun := toTwo, map_add' := ⋯, map_smul' := ⋯ } ⋯ ⋯).toRingHom).toFun M)
    change toTwo (star M) = star (toTwo M)
    ext s t; simp [toTwo_apply, Fin.sum_univ_four]; /-> s t : Two  ⊢ (long) -/ ring
lemma toTwo_flp (B : M4) (a b c d : Fin 2) : toTwo (flp 1 B) (a, b) (c, d) = toTwo B (b, a) (d, c) := by
  have k (a b : Fin 2) (i : Fin 4) : bell (b, a) i = -(bell (a, b) i * Numerics.sg (1 * min i.val 1)) := by
    fin_cases a <;> fin_cases b <;> fin_cases i <;> simp [bell, Numerics.sg]
  simp only [toTwo_apply, flp_apply]
  --> ⊢ (∑ j, ∑ i, bell (a, b) i * ↑(Numerics.sg (1 * min (↑i) 1) * B i j * Numerics.sg (1 * min (↑j) 1)) * star (bell (c, d) j)) / 2 = (∑ j, ∑ i, bell (b, a) i * ↑(B i j) * star (bell (d, c) j)) / 2
  refine congrArg (· / 2) (sum_congr rfl fun j _ => sum_congr rfl fun i _ => ?_)
  --> j : Fin 4;  x✝¹ : j ∈ univ;  i : Fin 4;  x✝ : i ∈ univ
  --> ⊢ bell (a, b) i * ↑(Numerics.sg (1 * min (↑i) 1) * B i j * Numerics.sg (1 * min (↑j) 1)) * star (bell (c, d) j) = bell (b, a) i * ↑(B i j) * star (bell (d, c) j)
  rw [k a b, k c d]; simp; /-> ⊢ bell (a, b) i * (↑(Numerics.sg (min (↑i) 1)) * ↑(B i j) * ↑(Numerics.sg (min (↑j) 1))) * (starRingEnd ℂ) (bell (c, d) j) = bell (a, b) i * ↑(Numerics.sg (min (↑i) 1)) * ↑(B i j) * ((starRingEnd ℂ) (bell (c, d) j) * ↑(Numerics.sg (min (↑j) 1))) -/ ring
lemma toTwo_spin (m : Fin 3) (a b c d : Fin 2) : toTwo (Lmat m + Kgen m) (a, b) (c, d) = if b = d then -2 * Complex.I * spinMatrix m a c else 0 := by
  simp only [toTwo_apply, Fin.sum_univ_four]
  fin_cases m <;> simp [Lmat, Kgen] <;> fin_cases a <;> fin_cases b <;> fin_cases c <;> fin_cases d <;> simp [bell, spinMatrix, Complex.ext_iff] <;> norm_num

section
variable {Λ : Type} [Fintype Λ] [DecidableEq Λ]
def pairPart (x y : Λ) (h : x ≠ y) : Part (Λ → Fin 2) Two where
  get s := (s x, s y)
  put s b := update (update s x b.1) y b.2
  get_put s b := by simp [h]
  put_get s := by simp
  put_put s a b := by funext z; simp only [update_apply]; /-> z : Λ  ⊢ (if z = y then b.2 else if z = x then b.1 else if z = y then a.2 else if z = x then a.1 else s z) = if z = y then b.2 else if z = x then b.1 else s z -/ grind
def dim (x y : Λ) (h : x ≠ y) : M4 →⋆ₐ[ℝ] Operator Λ := (pairPart x y h).hom.comp twoHom
lemma dim_apply (x y : Λ) (h : x ≠ y) (B : M4) (ψ) (s) :
    (dim x y h B *ᵥ ψ) s = ∑ b : Two, toTwo B (s x, s y) b * ψ (update (update s x b.1) y b.2) := (pairPart x y h).emb_apply _ _ _
lemma dim_comm {x y z w : Λ} (h : x ≠ y) (k : z ≠ w) (h1 : x ≠ z) (h2 : x ≠ w) (h3 : y ≠ z) (h4 : y ≠ w) (B C : M4) :
    Commute (dim x y h B) (dim z w k C) := ext_vec fun ψ s => by
  --> ⊢ (((dim x y h) B * (dim z w k) C) *ᵥ ψ) s = (((dim z w k) C * (dim x y h) B) *ᵥ ψ) s
  simp only [← Matrix.mulVec_mulVec, dim_apply, mul_sum, update_of_ne h1, update_of_ne h2, update_of_ne h3, update_of_ne h4,
    update_of_ne h1.symm, update_of_ne h2.symm, update_of_ne h3.symm, update_of_ne h4.symm]
  --> ⊢ ∑ x_1, ∑ i, toTwo B (s x, s y) x_1 * (toTwo C (s z, s w) i * ψ (update (update (update (update s x x_1.1) y x_1.2) z i.1) w i.2)) = ∑ x_1, ∑ i, toTwo C (s z, s w) x_1 * (toTwo B (s x, s y) i * ψ (update (update (update (update s z x_1.1) w x_1.2) x i.1) y i.2))
  refine sum_comm.trans (sum_congr rfl fun a _ => sum_congr rfl fun b _ => ?_)
  --> a : Two;  x✝¹ : a ∈ univ;  b : Two;  x✝ : b ∈ univ
  --> ⊢ toTwo B (s x, s y) b * (toTwo C (s z, s w) a * ψ (update (update (update (update s x b.1) y b.2) z a.1) w a.2)) = toTwo C (s z, s w) a * (toTwo B (s x, s y) b * ψ (update (update (update (update s z a.1) w a.2) x b.1) y b.2))
  rw [mul_left_comm, update_comm h3, update_comm h4, update_comm h1, update_comm h2]
lemma dim_flp {x y : Λ} (h : x ≠ y) (B : M4) : dim x y h (flp 1 B) = dim y x h.symm B := ext_vec fun ψ s => by
  --> ⊢ ((dim x y h) ((flp 1) B) *ᵥ ψ) s = ((dim y x ⋯) B *ᵥ ψ) s
  simp only [dim_apply, Fintype.sum_prod_type, toTwo_flp, update_comm h]; /-> ⊢ ∑ x_1, ∑ x_2, toTwo B (s y, s x) (x_2, x_1) * ψ (update (update s y x_2) x x_1) = ∑ x_1, ∑ x_2, toTwo B (s y, s x) (x_1, x_2) * ψ (update (update s y x_1) x x_2) -/ exact sum_comm
lemma spin_apply (m : Fin 3) (x : Λ) (ψ) (s) : (spin m x *ᵥ ψ) s = ∑ b, spinMatrix m (s x) b * ψ (update s x b) := by
  refine (Fintype.sum_of_injective (update s x) (update_injective s x) _ _ (fun t ht => ?_) fun b => ?_).symm
  · have : ¬∀ y, y ≠ x → s y = t y := fun e => ht ⟨t x, by funext y; by_cases h : y = x <;> simp [h, e]⟩
    simp only [spin, Matrix.of_apply, if_neg this, zero_mul]
  · simp +contextual [spin]
lemma dim_spin {x y : Λ} (h : x ≠ y) (m : Fin 3) : dim x y h (Lmat m + Kgen m) = (-2 * Complex.I) • spin m x := ext_vec fun ψ s => by
  --> ⊢ ((dim x y h) (Lmat m + Kgen m) *ᵥ ψ) s = (((-2 * Complex.I) • spin m x) *ᵥ ψ) s
  simp only [dim_apply, Fintype.sum_prod_type, toTwo_spin, Matrix.smul_mulVec, Pi.smul_apply, spin_apply, ite_mul, zero_mul, sum_ite_eq, mem_univ,
    if_true, update_comm h, update_eq_self, smul_eq_mul, mul_sum, mul_assoc]
lemma dim_spin' {x y : Λ} (h : x ≠ y) (m : Fin 3) : dim x y h (Lmat m - Kgen m) = (-2 * Complex.I) • spin m y := by
  rw [← dim_spin h.symm, ← dim_flp h]; refine congrArg _ ?_
  --> ⊢ Lmat m - Kgen m = (flp 1) (Lmat m + Kgen m)
  ext i j; rw [flp_apply]; /-> i j : Fin 4  ⊢ (Lmat m - Kgen m) i j = Numerics.sg (1 * min (↑i) 1) * (Lmat m + Kgen m) i j * Numerics.sg (1 * min (↑j) 1) -/ fin_cases m <;> fin_cases i <;> fin_cases j <;> simp [Lmat, Kgen, Numerics.sg]
lemma exch_eq (x y : Λ) : ∑ m, ((-2 * Complex.I) • spin m x) * ((-2 * Complex.I) • spin m y) = (-4 : ℝ) • exchange x y := by
  simp only [smul_mul_smul_comm, exchange, smul_sum, ← Complex.coe_smul]
  --> ⊢ ∑ x_1, (-2 * Complex.I * (-2 * Complex.I)) • (spin x_1 x * spin x_1 y) = ∑ x_1, ↑(-4) • (spin x_1 x * spin x_1 y)
  exact sum_congr rfl fun m _ => congrArg (· • (spin m x * spin m y)) (by simp [Complex.ext_iff]; /-> m : Fin 3;  x✝ : m ∈ univ  ⊢ 2 * 2 = 4 -/ norm_num)
lemma exchange_comm (x y : Λ) : exchange x y = exchange y x := by
  by_cases h : x = y
  --> h : x = y
  · rw [h]
  --> h : ¬x = y
  refine sum_congr rfl fun m _ => ext_vec fun ψ s => ?_
  --> m : Fin 3;  x✝ : m ∈ univ;  ψ : (Λ → Fin 2) → ℂ;  s : Λ → Fin 2
  --> ⊢ ((spin m x * spin m y) *ᵥ ψ) s = ((spin m y * spin m x) *ᵥ ψ) s
  simp only [← Matrix.mulVec_mulVec, spin_apply, mul_sum, update_of_ne h, update_of_ne (Ne.symm h), update_comm h]
  --> ⊢ ∑ x_1, ∑ i, spinMatrix m (s x) x_1 * (spinMatrix m (s y) i * ψ (update (update s y i) x x_1)) = ∑ x_1, ∑ i, spinMatrix m (s y) x_1 * (spinMatrix m (s x) i * ψ (update (update s y x_1) x i))
  exact sum_comm.trans (sum_congr rfl fun a _ => sum_congr rfl fun b _ => mul_left_comm ..)
end

section
variable {n : ℕ} [NeZero n]
def par : ZMod (2 * n) →+* ZMod 2 := ZMod.castHom (dvd_mul_right 2 n) _
lemma even_par (i : ZMod (2 * n)) : Even i.val ↔ par i = 0 := by
  rw [par, ZMod.castHom_apply, ZMod.cast_eq_val, ZMod.natCast_eq_zero_iff_even]
lemma odd_par (i : ZMod (2 * n)) : Odd i.val ↔ par i = 1 := by
  rw [par, ZMod.castHom_apply, ZMod.cast_eq_val, ZMod.natCast_eq_one_iff_odd]
def sumH (f : Site n → Site n → ℝ) : ℝ := ∑ x : Site n, f x (x.1 + 1, x.2)
def sumV (f : Site n → Site n → ℝ) : ℝ := ∑ x : Site n, f x (x.1, x.2 + 1)
def sumA (f : Site n → Site n → ℝ) : ℝ := ∑ x : Site n, if par x.1 = 0 ∧ par x.2 = 0 then f x (x.1 + 1, x.2 + 1) else 0
def sumB (f : Site n → Site n → ℝ) : ℝ := ∑ x : Site n, if par x.1 = 1 ∧ par x.2 = 1 then f (x.1 + 1, x.2) (x.1, x.2 + 1) else 0
def energy (J : ℝ) (f : Site n → Site n → ℝ) : ℝ := J * (sumH f + sumV f) + sumA f + secondDimer * sumB f
lemma mean_ham (J : ℝ) (ψ) : mean (hamiltonian n J) ψ = energy J fun x y => meanL ψ (exchange x y) := by
  change meanL ψ _ = _
  --> ⊢ (meanL ψ) (hamiltonian n J) = energy J fun x y => (meanL ψ) (exchange x y)
  simp only [hamiltonian, map_sum, energy, sumH, sumV, sumA, sumB, mul_sum, ← sum_add_distrib]
  --> ⊢ ∑ x, ∑ x_1, (meanL ψ) (J • (exchange (x, x_1) (x + 1, x_1) + exchange (x, x_1) (x, x_1 + 1)) + dimer x x_1) = ∑ x, ((J * ((meanL ψ) (exchange x (x.1 + 1, x.2)) + (meanL ψ) (exchange x (x.1, x.2 + 1))) + if par x.1 = 0 ∧ par x.2 = 0 then (meanL ψ) (exchange x (x.1 + 1, x.2 + 1)) else 0) + secondDimer * if par x.1 = 1 ∧ par x.2 = 1 then (meanL ψ) (exchange (x.1 + 1, x.2) (x.1, x.2 + 1)) else 0)
  rw [Fintype.sum_prod_type]
  --> ⊢ … = ∑ x, ∑ y, ((J * ((meanL ψ) (exchange (x, y) ((x, y).1 + 1, (x, y).2)) + (meanL ψ) (exchange (x, y) ((x, y).1, (x, y).2 + 1))) + if par (x, y).1 = 0 ∧ par (x, y).2 = 0 then (meanL ψ) (exchange (x, y) ((x, y).1 + 1, (x, y).2 + 1)) else 0) + secondDimer * if par (x, y).1 = 1 ∧ par (x, y).2 = 1 then (meanL ψ) (exchange ((x, y).1 + 1, (x, y).2) ((x, y).1, (x, y).2 + 1)) else 0)
  refine sum_congr rfl fun i _ => sum_congr rfl fun j _ => ?_
  --> i : ZMod (2 * n);  x✝¹ : i ∈ univ;  j : ZMod (2 * n);  x✝ : j ∈ univ  ⊢ (long)
  simp only [dimer, even_par, odd_par]
  split_ifs with a b <;> first | exact absurd (a.1.symm.trans b.1) (by decide) | simp [mul_add]

/-- The symmetries of the Hamiltonian. -/
def Good (g : Site n → Site n) : Prop := Bijective g ∧ ∀ J f, (∀ x y, f x y = f y x) → energy J (fun x y => f (g x) (g y)) = energy J f
lemma Good.id : Good (n := n) id := ⟨bijective_id, fun _ _ _ => rfl⟩
lemma Good.comp {g k : Site n → Site n} (a : Good g) (b : Good k) : Good (g ∘ k) :=
  ⟨a.1.comp b.1, fun J f h => (b.2 J (fun x y => f (g x) (g y)) fun _ _ => h _ _).trans (a.2 J f h)⟩
lemma resum {g : Site n → Site n} (hg : Bijective g) (a b : ZMod (2 * n)) {F K : Site n → ℝ} (h : ∀ i j, F (i, j) = K ((g (i, j)).1 + a, (g (i, j)).2 + b)) :
    ∑ x, F x = ∑ x, K x := Fintype.sum_bijective _ ((Equiv.addRight (a, b)).bijective.comp hg) _ _ fun x => h x.1 x.2

set_option hygiene false in
macro "same_bond" : tactic => `(tactic| first | (apply congrArg₂ f <;> apply Prod.ext <;> (try dsimp only) <;> ring1) | (rw [hf]; apply congrArg₂ f <;> apply Prod.ext <;> (try dsimp only) <;> ring1))
set_option hygiene false in
macro "same_dimer" : tactic => `(tactic| (refine if_congr ?_ (by same_bond) rfl; simp only [map_add, map_sub, map_neg, map_one, map_zero, map_mul, map_ofNat, show (2 : ZMod 2) = 0 from rfl, zero_mul]; generalize par i = p; generalize par j = q; revert p q; decide))

lemma good_shift (a b : ZMod (2 * n)) : Good fun x : Site n => (x.1 + 2 * a, x.2 + 2 * b) := by
  have hg : Bijective fun x : Site n => (x.1 + 2 * a, x.2 + 2 * b) := Finite.injective_iff_bijective.1 fun x y e => by simpa [Prod.ext_iff] using e
  refine ⟨hg, fun J f hf => ?_⟩
  --> J : ℝ;  f : Site n → Site n → ℝ;  hf : ∀ (x y : Site n), f x y = f y x
  --> ⊢ (energy J fun x y => f ((fun x => (x.1 + 2 * a, x.2 + 2 * b)) x) ((fun x => (x.1 + 2 * a, x.2 + 2 * b)) y)) = energy J f
  rw [energy, show sumH _ = sumH f from resum hg 0 0 fun i j => by dsimp only; same_bond, show sumV _ = sumV f from resum hg 0 0 fun i j => by dsimp only; /-> i j : ZMod (2 * n)  ⊢ f (i + 2 * a, j + 2 * b) (i + 2 * a, j + 1 + 2 * b) = f (i + 2 * a + 0, j + 2 * b + 0) (i + 2 * a + 0, j + 2 * b + 0 + 1) -/ same_bond,
    show sumA _ = sumA f from resum hg 0 0 fun i j => by dsimp only; same_dimer, show sumB _ = sumB f from resum hg 0 0 fun i j => by dsimp only; same_dimer, energy]
lemma good_of {g : Site n → Site n} (hg : Bijective g) (h : ∀ f : Site n → Site n → ℝ, (∀ x y, f x y = f y x) →
    sumH (fun x y => f (g x) (g y)) = sumV f ∧ sumV (fun x y => f (g x) (g y)) = sumH f ∧
    sumA (fun x y => f (g x) (g y)) = sumA f ∧ sumB (fun x y => f (g x) (g y)) = sumB f) : Good g :=
  ⟨hg, fun J f hf => by obtain ⟨a, b, c, d⟩ := h f hf; simp only [energy, a, b, c, d]; /-> a : (sumH fun x y => f (g x) (g y)) = sumV f;  b : (sumV fun x y => f (g x) (g y)) = sumH f;  c : (sumA fun x y => f (g x) (g y)) = sumA f;  d : (sumB fun x y => f (g x) (g y)) = sumB f  ⊢ J * (sumV f + sumH f) + sumA f + secondDimer * sumB f = J * (sumH f + sumV f) + sumA f + secondDimer * sumB f -/ ring⟩
lemma good_v : Good fun x : Site n => (x.2, x.1) := by
  have hg : Bijective fun x : Site n => (x.2, x.1) := Prod.swap_bijective
  exact good_of hg fun f hf => ⟨resum hg 0 0 fun i j => by dsimp only; same_bond, resum hg 0 0 fun i j => by dsimp only; /-> f : Site n → Site n → ℝ;  hf : ∀ (x y : Site n), f x y = f y x;  i j : ZMod (2 * n)  ⊢ f (j, i) (j + 1, i) = f (j + 0, i + 0) (j + 0 + 1, i + 0) -/ same_bond,
    resum hg 0 0 fun i j => by dsimp only; same_dimer, resum hg 0 0 fun i j => by dsimp only; /-> f : Site n → Site n → ℝ;  hf : ∀ (x y : Site n), f x y = f y x;  i j : ZMod (2 * n)  ⊢ (if par i = 1 ∧ par j = 1 then f (j, i + 1) (j + 1, i) else 0) = if par (j + 0) = 1 ∧ par (i + 0) = 1 then f (j + 0 + 1, i + 0) (j + 0, i + 0 + 1) else 0 -/ same_dimer⟩
lemma good_u : Good fun x : Site n => (1 - x.2, 1 - x.1) := by
  have hg : Bijective fun x : Site n => (1 - x.2, 1 - x.1) := Involutive.bijective fun x => by simp
  exact good_of hg fun f hf => ⟨resum hg 0 (-1) fun i j => by dsimp only; same_bond, resum hg (-1) 0 fun i j => by dsimp only; /-> f : Site n → Site n → ℝ;  hf : ∀ (x y : Site n), f x y = f y x;  i j : ZMod (2 * n)  ⊢ f (1 - j, 1 - i) (1 - (j + 1), 1 - i) = f (1 - j + -1, 1 - i + 0) (1 - j + -1 + 1, 1 - i + 0) -/ same_bond,
    resum hg (-1) (-1) fun i j => by dsimp only; same_dimer, resum hg (-1) (-1) fun i j => by dsimp only; /-> f : Site n → Site n → ℝ;  hf : ∀ (x y : Site n), f x y = f y x;  i j : ZMod (2 * n)  ⊢ (if par i = 1 ∧ par j = 1 then f (1 - j, 1 - (i + 1)) (1 - (j + 1), 1 - i) else 0) = if par (1 - j + -1) = 1 ∧ par (1 - i + -1) = 1 then f (1 - j + -1 + 1, 1 - i + -1) (1 - j + -1, 1 - i + -1 + 1) else 0 -/ same_dimer⟩
lemma good_swap (h : secondDimer = 1) : Good fun x : Site n => (x.1 + 1, 2 - x.2) := by
  have hg : Bijective fun x : Site n => (x.1 + 1, 2 - x.2) := Finite.injective_iff_bijective.1 fun x y e => by simpa [Prod.ext_iff] using e
  refine ⟨hg, fun J f hf => ?_⟩
  --> J : ℝ;  f : Site n → Site n → ℝ;  hf : ∀ (x y : Site n), f x y = f y x
  --> ⊢ (energy J fun x y => f ((fun x => (x.1 + 1, 2 - x.2)) x) ((fun x => (x.1 + 1, 2 - x.2)) y)) = energy J f
  let f' (x y : Site n) := f (x.1 + 1, 2 - x.2) (y.1 + 1, 2 - y.2)
  have a : sumH f' = sumH f := resum hg 0 0 fun i j => by dsimp only [f']; /-> i j : ZMod (2 * n)  ⊢ f (i + 1, 2 - j) (i + 1 + 1, 2 - j) = f (i + 1 + 0, 2 - j + 0) (i + 1 + 0 + 1, 2 - j + 0) -/ same_bond
  have b : sumV f' = sumV f := resum hg 0 (-1) fun i j => by dsimp only [f']; /-> i j : ZMod (2 * n)  ⊢ f (i + 1, 2 - j) (i + 1, 2 - (j + 1)) = f (i + 1 + 0, 2 - j + -1) (i + 1 + 0, 2 - j + -1 + 1) -/ same_bond
  have c : sumA f' = sumB f := resum hg 0 (-1) fun i j => by dsimp only [f']; /-> i j : ZMod (2 * n)  ⊢ (if par i = 0 ∧ par j = 0 then f (i + 1, 2 - j) (i + 1 + 1, 2 - (j + 1)) else 0) = if par (i + 1 + 0) = 1 ∧ par (2 - j + -1) = 1 then f (i + 1 + 0 + 1, 2 - j + -1) (i + 1 + 0, 2 - j + -1 + 1) else 0 -/ same_dimer
  have d : sumB f' = sumA f := resum hg 0 (-1) fun i j => by dsimp only [f']; /-> i j : ZMod (2 * n)  ⊢ (if par i = 1 ∧ par j = 1 then f (i + 1 + 1, 2 - j) (i + 1, 2 - (j + 1)) else 0) = if par (i + 1 + 0) = 0 ∧ par (2 - j + -1) = 0 then f (i + 1 + 0, 2 - j + -1) (i + 1 + 0 + 1, 2 - j + -1 + 1) else 0 -/ same_dimer
  change energy J f' = _
  --> ⊢ energy J f' = energy J f
  simp only [energy, a, b, c, d, h]; /-> ⊢ J * (sumH f + sumV f) + sumB f + 1 * sumA f = J * (sumH f + sumV f) + sumA f + 1 * sumB f -/ ring

/-- The two spins of the dimer `(u, v)`. The second one points to the next dimer along its axis. -/
def corner (u v : ℤ) (s : ℕ) : ℤ × ℤ := (u + v + s, u - v + if (u + v) % 2 = 0 then (s : ℤ) else 1 - s)
def site (n : ℕ) (u v : ℤ) (s : ℕ) : Site n := (((corner u v s).1 : ℤ), ((corner u v s).2 : ℤ))
lemma site_ne (hn : 50 ≤ n) {u v u' v' : ℤ} {s t : ℕ} (h : u - u' < 20 ∧ u' - u < 20 ∧ v - v' < 20 ∧ v' - v < 20 ∧ s < 2 ∧ t < 2 ∧ (u ≠ u' ∨ v ≠ v' ∨ s ≠ t)) :
    site n u v s ≠ site n u' v' t := by
  intro e
  --> e : site n u v s = site n u' v' t  ⊢ False
  simp only [site, Prod.mk.injEq, ZMod.intCast_eq_intCast_iff_dvd_sub] at e
  --> e : ↑(2 * n) ∣ (corner u' v' t).1 - (corner u v s).1 ∧ ↑(2 * n) ∣ (corner u' v' t).2 - (corner u v s).2
  have a := Int.eq_zero_of_abs_lt_dvd e.1 (by rw [abs_lt]; simp only [corner]; /-> ⊢ -↑(2 * n) < u' + v' + ↑t - (u + v + ↑s) ∧ u' + v' + ↑t - (u + v + ↑s) < ↑(2 * n) -/ omega)
  --> a : (corner u' v' t).1 - (corner u v s).1 = 0
  have b := Int.eq_zero_of_abs_lt_dvd e.2 (by rw [abs_lt]; simp only [corner]; /-> ⊢ -↑(2 * n) < (u' - v' + if (u' + v') % 2 = 0 then ↑t else 1 - ↑t) - (u - v + if (u + v) % 2 = 0 then ↑s else 1 - ↑s) ∧ (u' - v' + if (u' + v') % 2 = 0 then ↑t else 1 - ↑t) - (u - v + if (u + v) % 2 = 0 then ↑s else 1 - ↑s) < ↑(2 * n) -/ omega)
  --> b : (corner u' v' t).2 - (corner u v s).2 = 0
  simp only [corner] at a b; /-> a : u' + v' + ↑t - (u + v + ↑s) = 0;  b : (u' - v' + if (u' + v') % 2 = 0 then ↑t else 1 - ↑t) - (u - v + if (u + v) % 2 = 0 then ↑s else 1 - ↑s) = 0 -/ omega

/-- Some symmetry takes spin `s` of dimer `(u, v)` to spin `s + f u v` of dimer `(U u v, V u v)`. -/
def Moves (n : ℕ) [NeZero n] (U V : ℤ → ℤ → ℤ) (f : ℤ → ℤ → ℤ) : Prop :=
  ∃ g : Site n → Site n, Good g ∧ ∀ u v (s t : ℕ), s < 2 → t < 2 → (s + f u v) % 2 = t → g (site n u v s) = site n (U u v) (V u v) t
lemma Moves.comp {U V f U' V' f'} (a : Moves n U V f) (b : Moves n U' V' f') :
    Moves n (fun u v => U' (U u v) (V u v)) (fun u v => V' (U u v) (V u v)) fun u v => f u v + f' (U u v) (V u v) := by
  obtain ⟨g, g1, g2⟩ := a
  --> g : Site n → Site n;  g1 : Good g
  --> g2 : ∀ (u v : ℤ) (s t : ℕ), s < 2 → t < 2 → (↑s + f u v) % 2 = ↑t → g (site n u v s) = site n (U u v) (V u v) t
  obtain ⟨k, k1, k2⟩ := b
  --> k : Site n → Site n;  k1 : Good k
  --> k2 : ∀ (u v : ℤ) (s t : ℕ), s < 2 → t < 2 → (↑s + f' u v) % 2 = ↑t → k (site n u v s) = site n (U' u v) (V' u v) t
  refine ⟨k ∘ g, k1.comp g1, fun u v s t hs ht e => ?_⟩
  --> u v : ℤ;  s t : ℕ;  hs : s < 2;  ht : t < 2
  --> e : (↑s + (fun u v => f u v + f' (U u v) (V u v)) u v) % 2 = ↑t
  --> ⊢ (k ∘ g) (site n u v s) = site n ((fun u v => U' (U u v) (V u v)) u v) ((fun u v => V' (U u v) (V u v)) u v) t
  dsimp only at e
  --> e : (↑s + (f u v + f' (U u v) (V u v))) % 2 = ↑t
  rw [comp_apply, g2 u v s ((s + f u v) % 2).toNat hs (by omega) (by omega), k2 _ _ _ t (by omega) ht (by omega)]
lemma Moves.of {U V f} {g : Site n → Site n} (hg : Good g) (k : ℤ × ℤ → ℤ × ℤ) (h1 : ∀ x : ℤ × ℤ, g (x.1, x.2) = (((k x).1 : ZMod (2 * n)), ((k x).2 : ZMod (2 * n))))
    (h2 : ∀ u v (s t : ℕ), s < 2 → t < 2 → (s + f u v) % 2 = (t : ℤ) → k (corner u v s) = corner (U u v) (V u v) t) : Moves n U V f :=
  ⟨g, hg, fun u v s t hs ht e => by rw [site, h1, h2 u v s t hs ht e, site]⟩
lemma moves_shift (a b : ℤ) (h : (a + b) % 2 = 0) : Moves n (fun u _ => u + a) (fun _ v => v + b) fun _ _ => 0 :=
  .of (good_shift ((a + b) / 2 : ℤ) ((a - b) / 2 : ℤ)) (fun x => (x.1 + 2 * ((a + b) / 2), x.2 + 2 * ((a - b) / 2))) (by simp)
    (by intro u v s t; simp only [corner, Prod.mk.injEq]; /-> u v : ℤ;  s t : ℕ  ⊢ s < 2 → t < 2 → (↑s + 0) % 2 = ↑t → u + v + ↑s + 2 * ((a + b) / 2) = u + a + (v + b) + ↑t ∧ (u - v + if (u + v) % 2 = 0 then ↑s else 1 - ↑s) + 2 * ((a - b) / 2) = u + a - (v + b) + if (u + a + (v + b)) % 2 = 0 then ↑t else 1 - ↑t -/ omega)
lemma moves_u (p : Prop) [Decidable p] : Moves n (fun u _ => if p then u else -u) (fun _ v => v) fun u v => if p then 0 else u + v + 1 := by
  by_cases h : p <;> simp only [h, if_true, if_false]
  --> h : p  ⊢ Moves n (fun u x => u) (fun x v => v) fun u v => 0
  · simpa using moves_shift (n := n) 0 0 rfl
  --> h : ¬p  ⊢ Moves n (fun u x => -u) (fun x v => v) fun u v => u + v + 1
  exact .of good_u (fun x => (1 - x.2, 1 - x.1)) (by simp) (by intro u v s t; simp only [corner, Prod.mk.injEq]; /-> u v : ℤ;  s t : ℕ  ⊢ s < 2 → t < 2 → (↑s + (u + v + 1)) % 2 = ↑t → 1 - (u - v + if (u + v) % 2 = 0 then ↑s else 1 - ↑s) = -u + v + ↑t ∧ 1 - (u + v + ↑s) = -u - v + if (-u + v) % 2 = 0 then ↑t else 1 - ↑t -/ omega)
lemma moves_v (p : Prop) [Decidable p] : Moves n (fun u _ => u) (fun _ v => if p then v else -v) fun u v => if p then 0 else u + v := by
  by_cases h : p <;> simp only [h, if_true, if_false]
  --> h : p  ⊢ Moves n (fun u x => u) (fun x v => v) fun u v => 0
  · simpa using moves_shift (n := n) 0 0 rfl
  --> h : ¬p  ⊢ Moves n (fun u x => u) (fun x v => -v) fun u v => u + v
  exact .of good_v (fun x => (x.2, x.1)) (by simp) (by intro u v s t; simp only [corner, Prod.mk.injEq]; /-> u v : ℤ;  s t : ℕ  ⊢ s < 2 → t < 2 → (↑s + (u + v)) % 2 = ↑t → (u - v + if (u + v) % 2 = 0 then ↑s else 1 - ↑s) = u + -v + ↑t ∧ u + v + ↑s = u - -v + if (u + -v) % 2 = 0 then ↑t else 1 - ↑t -/ omega)
lemma moves_swap (p : Prop) [Decidable p] (k : ¬p → secondDimer = 1) : Moves n (fun u v => if p then u else v + 1) (fun u v => if p then v else u) fun _ _ => 0 := by
  by_cases h : p <;> simp only [h, if_true, if_false]
  --> h : p  ⊢ Moves n (fun u v => u) (fun u v => v) fun x x_1 => 0
  · simpa using moves_shift (n := n) 0 0 rfl
  --> h : ¬p  ⊢ Moves n (fun u v => v + 1) (fun u v => u) fun x x_1 => 0
  exact .of (good_swap (k h)) (fun x => (x.1 + 1, 2 - x.2)) (by simp) (by intro u v s t; simp only [corner, Prod.mk.injEq]; /-> u v : ℤ;  s t : ℕ  ⊢ s < 2 → t < 2 → (↑s + 0) % 2 = ↑t → u + v + ↑s + 1 = v + 1 + u + ↑t ∧ 2 - (u - v + if (u + v) % 2 = 0 then ↑s else 1 - ↑s) = v + 1 - u + if (v + 1 + u) % 2 = 0 then ↑t else 1 - ↑t -/ omega)

def Sym (n : ℕ) [NeZero n] := {g : Site n → Site n // Good g}
instance : Fintype (Sym n) := by unfold Sym; /-> ⊢ Fintype { g // Good g } -/ exact Fintype.ofFinite _
abbrev Alg (n : ℕ) [NeZero n] := Sym n → Operator (Site n)
def omg (ψ : (Site n → Fin 2) → ℂ) : Alg n →ₗ[ℝ] ℝ := ∑ g, (meanL ψ).comp (LinearMap.proj g)
lemma omg_eq (ψ) (a : Alg n) : omg ψ a = ∑ g, meanL ψ (a g) := by simp [omg]
lemma ends_ne (hn : 50 ≤ n) (g : Sym n) (u v : ℤ) : g.1 (site n u v 1) ≠ g.1 (site n u v 0) := g.2.1.1.ne (site_ne hn (by omega))
def emap (hn : 50 ≤ n) (u v : ℤ) : M4 →⋆ₐ[ℝ] Alg n where
  toFun B g := dim _ _ (ends_ne hn g u v) B
  map_one' := funext fun _ => map_one _
  map_mul' _ _ := funext fun _ => map_mul _ _ _
  map_zero' := funext fun _ => map_zero _
  map_add' _ _ := funext fun _ => map_add _ _ _
  commutes' r := funext fun g => (dim _ _ (ends_ne hn g u v)).commutes r
  map_star' _ := funext fun _ => map_star _ _
lemma emap_eq (hn : 50 ≤ n) (u v B g) : emap hn u v B g = dim _ _ (ends_ne hn g u v) B := rfl

lemma Moves.theta {U V f} (h : Moves n U V f) (hn : 50 ≤ n) (ψ) : ∃ θ : Alg n →ₐ[ℝ] Alg n, (∀ x, omg ψ (θ x) = omg ψ x) ∧
    ∀ u v u' v' (k : ℕ) B, U u v = u' ∧ V u v = v' ∧ f u v % 2 = k → θ (emap hn u v B) = emap hn u' v' (flp k B) := by
  obtain ⟨s, s1, s2⟩ := h
  --> s : Site n → Site n;  s1 : Good s
  --> s2 : ∀ (u v : ℤ) (s_1 t : ℕ), s_1 < 2 → t < 2 → (↑s_1 + f u v) % 2 = ↑t → s (site n u v s_1) = site n (U u v) (V u v) t
  let π (g : Sym n) : Sym n := ⟨g.1 ∘ s, g.2.comp s1⟩
  have hπ : Bijective π := Finite.injective_iff_bijective.1 fun a b e => Subtype.ext (s1.1.2.injective_comp_right (congrArg Subtype.val e))
  refine ⟨{ toFun := fun a g => a (π g), map_one' := rfl, map_mul' := fun _ _ => rfl, map_zero' := rfl, map_add' := fun _ _ => rfl, commutes' := fun _ => rfl },
    fun a => by rw [omg_eq, omg_eq]; exact hπ.sum_comp fun g => meanL ψ (a g), ?_⟩
  --> ⊢ ∀ (u v u' v' : ℤ) (k : ℕ) (B : M4), … → { toFun := fun a g => a (π g), map_one' := ⋯, map_mul' := ⋯, map_zero' := ⋯, map_add' := ⋯, commutes' := ⋯ } ((emap hn u v) B) = (emap hn u' v') ((flp k) B)
  rintro u v _ _ k B ⟨rfl, rfl, e⟩
  --> u v : ℤ;  k : ℕ;  B : M4;  e : f u v % 2 = ↑k  ⊢ … = (emap hn (U u v) (V u v)) ((flp k) B)
  funext g
  --> g : Sym n  ⊢ … ((emap hn u v) B) g = (emap hn (U u v) (V u v)) ((flp k) B) g
  change dim (g.1 (s _)) (g.1 (s _)) _ B = _
  --> ⊢ (dim (↑g (s (site n u v 1))) (↑g (s (site n u v 0))) ⋯) B = (emap hn (U u v) (V u v)) ((flp k) B) g
  obtain rfl | rfl : k = 0 ∨ k = 1 := by omega
  --> ⊢ (dim (↑g (s (site n u v 1))) (↑g (s (site n u v 0))) ⋯) B = (emap hn (U u v) (V u v)) ((flp 0) B) g
  · simp only [emap_eq, flp_zero, s2 u v 0 0 (by omega) (by omega) (by omega), s2 u v 1 1 (by omega) (by omega) (by omega)]
  --> ⊢ (dim (↑g (s (site n u v 1))) (↑g (s (site n u v 0))) ⋯) B = (emap hn (U u v) (V u v)) ((flp 1) B) g
  · simp only [emap_eq, dim_flp, s2 u v 0 1 (by omega) (by omega) (by omega), s2 u v 1 0 (by omega) (by omega) (by omega)]

def torus (hn : 50 ≤ n) (ψ : (Site n → Fin 2) → ℂ) (h8 : Numerics.nsym ≤ 8) (hs : 4 < Numerics.nsym → secondDimer = 1) : Sys (Alg n) where
  ω := omg ψ
  pos a := by rw [omg_eq]; /-> ⊢ 0 ≤ ∑ g, (meanL ψ) ((star a * a) g) -/ exact sum_nonneg fun g _ => meanL_pos ψ (a g)
  sym a := by rw [omg_eq, omg_eq]; /-> ⊢ ∑ g, (meanL ψ) (star a g) = ∑ g, (meanL ψ) (a g) -/ exact sum_congr rfl fun g _ => meanL_star ψ (a g)
  e u v := emap hn u v
  comm u v u' v' _ _ _ _ _ B C := funext fun g => by
    --> ⊢ ((emap hn ↑u ↑v) B * (emap hn ↑u' ↑v') C) g = ((emap hn ↑u' ↑v') C * (emap hn ↑u ↑v) B) g
    rw [Pi.mul_apply, Pi.mul_apply, emap_eq, emap_eq]
    --> ⊢ (dim (↑g (site n (↑u) (↑v) 1)) (↑g (site n (↑u) (↑v) 0)) ⋯) B * (dim (↑g (site n (↑u') (↑v') 1)) (↑g (site n (↑u') (↑v') 0)) ⋯) C = (dim (↑g (site n (↑u') (↑v') 1)) (↑g (site n (↑u') (↑v') 0)) ⋯) C * (dim (↑g (site n (↑u) (↑v) 1)) (↑g (site n (↑u) (↑v) 0)) ⋯) B
    apply Commute.eq
    --> ⊢ Commute (… B) (… C)
    apply dim_comm <;> exact g.2.1.1.ne (site_ne hn (by omega))
  shift a b h := by
    --> ⊢ ∃ θ, (∀ (x : Alg n), (omg ψ) (θ x) = (omg ψ) x) ∧ ∀ (u v : ℕ) (B : M4), θ ((emap hn ↑u ↑v) B) = (emap hn ↑(u + a) ↑(v + b)) B
    obtain ⟨θ, h1, h2⟩ := (moves_shift (n := n) a b (by omega)).theta hn ψ
    --> θ : Alg n →ₐ[ℝ] Alg n;  h1 : ∀ (x : Alg n), (omg ψ) (θ x) = (omg ψ) x
    --> h2 : ∀ (u v u' v' : ℤ) (k : ℕ) (B : M4), u + ↑a = u' ∧ v + ↑b = v' ∧ 0 % 2 = ↑k → θ ((emap hn u v) B) = (emap hn u' v') ((flp k) B)
    exact ⟨θ, h1, fun u v B => by rw [h2 u v (u + a : ℕ) (v + b : ℕ) 0 B (by simp), flp_zero]⟩
  turn r hr c hc := by
    --> ⊢ ∃ θ, (∀ (x : Alg n), (omg ψ) (θ x) = (omg ψ) x) ∧ ∀ x < 49, ∀ (B : M4), θ ((emap hn ↑(Numerics.perm r x / 7 + c) ↑(Numerics.perm r x % 7)) B) = (emap hn ↑(x / 7 + (c + r / 4)) ↑(x % 7)) ((flp (Numerics.flips r c (Numerics.perm r x))) B)
    obtain ⟨θ, h1, h2⟩ := ((((moves_u (n := n) (r % 2 = 0)).comp (moves_v (r / 2 % 2 = 0))).comp
      (moves_shift ((if r % 2 = 0 then 0 else 6 + 2 * c) - (if r < 4 then 0 else c)) ((if r / 2 % 2 = 0 then 0 else 6) + (if r < 4 then 0 else c)) (by split_ifs <;> omega))).comp
      (moves_swap (r < 4) fun _ => hs (by omega))).theta hn ψ
    --> θ : Alg n →ₐ[ℝ] Alg n;  h1 : ∀ (x : Alg n), (omg ψ) (θ x) = (omg ψ) x
    refine ⟨θ, h1, fun x hx B => h2 _ _ _ _ _ B ?_⟩
    --> x : ℕ;  hx : x < 49;  B : M4  ⊢ (long)
    replace hr := hr.trans_le h8
    --> hr : r < 8  ⊢ (long)
    clear * - hr hc hx
    revert x; revert c; revert r
    decide +kernel

set_option maxHeartbeats 1000000 in
theorem lower (h : Facts) (hδ : Numerics.delta = secondDimer) (h0 : 0 < secondDimer) (hs : 4 < Numerics.nsym → secondDimer = 1) (bound : ℝ)
    (hb : bound * (Numerics.lam + ∑ z ∈ range Numerics.ngroups, Numerics.loss z) ≤ 1) : Claim bound := by
  intro J J0 J1
  --> J : ℝ;  J0 : 0 ≤ J;  J1 : J ≤ bound
  --> ⊢ ∀ᶠ (n : ℕ) in Filter.atTop, ∀ [inst : NeZero n] (ψ : (Site n → Fin 2) → ℂ), IsState ψ → singletEnergy n ≤ mean (hamiltonian n J) ψ
  filter_upwards [Filter.eventually_ge_atTop 50] with n hn _ ψ hψ
  --> n : ℕ;  hn : 50 ≤ n;  ψ : (Site n → Fin 2) → ℂ;  hψ : IsState ψ
  let S := torus hn ψ h.nsym.2 hs
  have cell := cell_bound S h (hδ ▸ h0)
  --> cell : 0 ≤ (Numerics.lam + ∑ z ∈ range Numerics.ngroups, Numerics.loss z) * (rho S 3 3 + Numerics.delta * rho S 3 4) + (bond S 1 3 3 4 3 + bond S (-1) 3 3 2 3 + bond S 1 3 4 3 5 + bond S (-1) 3 4 3 3)
  rw [hδ] at cell
  --> cell : 0 ≤ … * (rho S 3 3 + secondDimer * rho S 3 4) + …
  generalize Numerics.lam + ∑ z ∈ range Numerics.ngroups, Numerics.loss z = Λ at hb cell
  --> Λ : ℝ;  hb : bound * Λ ≤ 1
  --> cell : 0 ≤ Λ * (rho S 3 3 + secondDimer * rho S 3 4) + (bond S 1 3 3 4 3 + bond S (-1) 3 3 2 3 + bond S 1 3 4 3 5 + bond S (-1) 3 4 3 3)
  let f (x y : Site n) : ℝ := ∑ g : Sym n, meanL ψ (exchange (g.1 x) (g.1 y))
  have hf (x y) : f x y = f y x := sum_congr rfl fun _ _ => by rw [exchange_comm]
  have e1 : Fintype.card (Sym n) * mean (hamiltonian n J) ψ = energy J f := by
    calc _ = ∑ g : Sym n, energy J fun x y => meanL ψ (exchange (g.1 x) (g.1 y)) := by
          rw [sum_congr rfl fun (g : Sym n) _ => g.2.2 J (fun x y => meanL ψ (exchange x y)) fun _ _ => by rw [exchange_comm], mean_ham]; /-> ⊢ (↑(Fintype.card (Sym n)) * energy J fun x y => (meanL ψ) (exchange x y)) = ∑ g, energy J fun x y => (meanL ψ) (exchange x y) -/ simp
      _ = _ := by
        simp only [energy, sum_add_distrib, ← mul_sum, sumH, sumV, sumA, sumB, sum_comm (s := (univ : Finset (Sym n))), sum_ite_irrel, sum_const_zero, f]
  have e2 (a b : ZMod (2 * n)) (x y : Site n) : f (x.1 + 2 * a, x.2 + 2 * b) (y.1 + 2 * a, y.2 + 2 * b) = f x y := by
    have s1 := good_shift a b
    --> s1 : Good fun x => (x.1 + 2 * a, x.2 + 2 * b)
    let π (g : Sym n) : Sym n := ⟨_, g.2.comp s1⟩
    have hπ : Bijective π := Finite.injective_iff_bijective.1 fun a b e => Subtype.ext (s1.1.2.injective_comp_right (congrArg Subtype.val e))
    exact hπ.sum_comp fun g => meanL ψ (exchange (g.1 x) (g.1 y))
  have e3 (F : Site n → ℝ) (hF : ∀ a b i j, F (i + 2 * a, j + 2 * b) = F (i, j)) (i j : ZMod (2 * n)) :
      ∑ x, F x = n ^ 2 * (F (i, j) + F (i, j + 1) + F (i + 1, j) + F (i + 1, j + 1)) := by
    have k (i : ZMod (2 * n)) (K : ZMod (2 * n) → ℝ) : ∑ x, K x = ∑ a ∈ range n, (K (i + 2 * a) + K (i + 1 + 2 * a)) := by
      rw [← Equiv.sum_comp (Equiv.addLeft i), sum_nbij' (t := range (2 * n)) (g := fun k : ℕ => K (i + k)) ZMod.val (↑) (by simp [ZMod.val_lt]) (by simp) (by simp)
        (fun a ha => ZMod.val_cast_of_lt (mem_range.1 ha)) (by simp), sum_range_mul]
      --> ⊢ ∑ a ∈ range n, ∑ c ∈ range 2, K (i + ↑(2 * a + c)) = ∑ a ∈ range n, (K (i + 2 * ↑a) + K (i + 1 + 2 * ↑a))
      refine scongr fun a _ => ?_
      --> a : ℕ;  x✝ : a < n  ⊢ ∑ c ∈ range 2, K (i + ↑(2 * a + c)) = K (i + 2 * ↑a) + K (i + 1 + 2 * ↑a)
      simp [sum_range_succ]; /-> ⊢ K (i + (2 * ↑a + 1)) = K (i + 1 + 2 * ↑a) -/ ring_nf
    rw [Fintype.sum_prod_type, k i]
    --> ⊢ ∑ a ∈ range n, (∑ y, F (i + 2 * ↑a, y) + ∑ y, F (i + 1 + 2 * ↑a, y)) = …
    simp only [k j, hF, sum_const, card_range, nsmul_eq_mul]; /-> ⊢ ↑n * (↑n * (F (i, j) + F (i, j + 1)) + ↑n * (F (i + 1, j) + F (i + 1, j + 1))) = … -/ ring
  have one : meanL ψ 1 = 1 := by
    rw [meanL_eq, ← hψ]; /-> ⊢ (star ψ ⬝ᵥ 1 *ᵥ ψ).re = ∑ s, ‖ψ s‖ ^ 2 -/ simp [dotProduct, Complex.sq_norm, Complex.normSq_apply]
  let σ (s : ℕ) (m : Fin 3) : M4 := if s = 0 then Lmat m - Kgen m else Lmat m + Kgen m
  have e4 (u v u' v' : ℕ) (s t : ℕ) (hs : s < 2) (ht : t < 2) : ∑ m, S.ω (S.e u v (σ s m) * S.e u' v' (σ t m)) = -4 * f (site n u v s) (site n u' v' t) := by
    have k (u v : ℤ) (s m g) (hs : s < 2) : emap hn u v (σ s m) g = (-2 * Complex.I) • spin m (g.1 (site n u v s)) := by
      interval_cases s
      --> hs : 0 < 2  ⊢ (emap hn u v) (σ 0 m) g = (-2 * Complex.I) • spin m (↑g (site n u v 0))
      exacts [dim_spin' _ m, dim_spin _ m]
    change ∑ m, omg ψ (emap hn u v _ * emap hn u' v' _) = _
    --> ⊢ ∑ m, (omg ψ) ((emap hn ↑u ↑v) (σ s m) * (emap hn ↑u' ↑v') (σ t m)) = …
    simp only [omg_eq, Pi.mul_apply, k _ _ _ _ _ hs, k _ _ _ _ _ ht, f, mul_sum]
    --> ⊢ ∑ x, ∑ x_1, (meanL ψ) ((-2 * Complex.I) • spin x (↑x_1 (site n (↑u) (↑v) s)) * (-2 * Complex.I) • spin x (↑x_1 (site n (↑u') (↑v') t))) = ∑ i, -4 * (meanL ψ) (exchange (↑i (site n (↑u) (↑v) s)) (↑i (site n (↑u') (↑v') t)))
    exact sum_comm.trans (sum_congr rfl fun g _ => by rw [← map_sum, exch_eq, map_smul, smul_eq_mul])
  have w1 : S.ω 1 = Fintype.card (Sym n) := by change omg ψ 1 = _; /-> ⊢ (omg ψ) 1 = ↑(Fintype.card (Sym n)) -/ simp [omg_eq, one]
  clear_value S f
  have e5 (u v : ℕ) : rho S u v = f (site n u v 1) (site n u v 0) + 3 / 4 * Fintype.card (Sym n) := by
    have k : ∑ m, σ 1 m * σ 0 m = (3 : ℝ) • 1 - (4 : ℝ) • (1 - P0) := by
      ext i j; simp only [Matrix.sum_apply, Matrix.mul_apply, σ]
      --> i j : Fin 4
      --> ⊢ ∑ c, ∑ j_1, (if 1 = 0 then Lmat c - Kgen c else Lmat c + Kgen c) i j_1 * (if True then Lmat c - Kgen c else Lmat c + Kgen c) j_1 j = (3 • 1 - 4 • (1 - P0)) i j
      fin_cases i <;> fin_cases j <;> simp [Fin.sum_univ_succ, Lmat, Kgen, P0] <;> norm_num
    have := e4 u v u v 1 0 (by omega) (by omega)
    --> this : ∑ m, S.ω ((S.e u v) (σ 1 m) * (S.e u v) (σ 0 m)) = -4 * f (site n (↑u) (↑v) 1) (site n (↑u) (↑v) 0)
    simp only [← map_mul, ← map_sum, k] at this
    --> this : S.ω ((S.e u v) (3 • 1 - 4 • (1 - P0))) = -4 * f (site n (↑u) (↑v) 1) (site n (↑u) (↑v) 0)
    rw [map_sub, map_sub, map_smul, map_smul, map_smul, map_smul, map_one, w1, ← rho, smul_eq_mul, smul_eq_mul] at this
    --> this : 3 * ↑(Fintype.card (Sym n)) - 4 * rho S u v = -4 * f (site n (↑u) (↑v) 1) (site n (↑u) (↑v) 0)
    linarith
  have e6 (u v u' v' : ℕ) (s : ℕ) (hs : s < 2) (hh : u < 20 ∧ v < 20 ∧ u' < 20 ∧ v' < 20 ∧ (u ≠ u' ∨ v ≠ v')) :
      bond S (2 * s - 1) u v u' v' = f (site n u v s) (site n u' v' 0) + f (site n u v s) (site n u' v' 1) := by
    have a := e4 u v u' v' s 0 hs (by omega)
    --> a : ∑ m, S.ω ((S.e u v) (σ s m) * (S.e u' v') (σ 0 m)) = -4 * f (site n (↑u) (↑v) s) (site n (↑u') (↑v') 0)
    have b := e4 u v u' v' s 1 hs (by omega)
    --> b : ∑ m, S.ω ((S.e u v) (σ s m) * (S.e u' v') (σ 1 m)) = -4 * f (site n (↑u) (↑v) s) (site n (↑u') (↑v') 1)
    have sl (m) : star (Lmat m) = -Lmat m := by ext i j; /-> i j : Fin 4  ⊢ star (Lmat m) i j = (-Lmat m) i j -/ fin_cases m <;> fin_cases i <;> fin_cases j <;> simp [Lmat]
    have k (m : Fin 3) : S.ω (S.e u v (letter 6 m) * S.e u' v' (Lmat m)) = -S.ω (S.e u v (star (letter 6 m)) * S.e u' v' (Lmat m)) := by
      rw [(S.comm _ _ _ _ hh.1 hh.2.1 hh.2.2.1 hh.2.2.2.1 hh.2.2.2.2 _ _).eq, ← S.sym, star_mul, ← map_star, ← map_star, sl, map_neg, mul_neg, map_neg]
    simp only [bond, gram, sum_range, letter_L h, ← map_star, sl, map_neg, neg_mul, sum_neg_distrib]
    --> ⊢ (-∑ x, S.ω ((S.e u v) (Lmat x) * (S.e u' v') (Lmat x))) / 2 - (2 * ↑s - 1) * ∑ x, S.ω ((S.e u v) (star (letter 6 ↑x)) * (S.e u' v') (Lmat x)) = …
    interval_cases s <;>
      simp only [σ, if_true, one_ne_zero, if_false, ← letter_K h, map_sub, map_add, mul_sub, sub_mul, mul_add, add_mul, k, sum_add_distrib, sum_sub_distrib, sum_neg_distrib] at a b <;>
      push_cast <;> linarith only [a, b]
  have per (a b : ZMod (2 * n)) {i j k l i' j' k' l' : ZMod (2 * n)} (h : i' = i + 2 * a ∧ j' = j + 2 * b ∧ k' = k + 2 * a ∧ l' = l + 2 * b) :
      f (i', j') (k', l') = f (i, j) (k, l) := by obtain ⟨rfl, rfl, rfl, rfl⟩ := h; /-> h : Facts  ⊢ f (i + 2 * a, j + 2 * b) (k + 2 * a, l + 2 * b) = f (i, j) (k, l) -/ exact e2 a b (i, j) (k, l)
  have p2 (i a : ZMod (2 * n)) : par (i + 2 * a) = par i := by simp [map_ofNat, show (2 : ZMod 2) = 0 from rfl]
  rw [energy, sumH, sumV, sumA, sumB, e3 (fun x => f x (x.1 + 1, x.2)) (fun a b i j => per a b (by simp [add_right_comm])) 0 0,
    e3 (fun x => f x (x.1, x.2 + 1)) (fun a b i j => per a b (by simp [add_right_comm])) 0 0,
    e3 (fun x => if par x.1 = 0 ∧ par x.2 = 0 then f x (x.1 + 1, x.2 + 1) else 0) (fun a b i j => if_congr (by simp only [p2]) (per a b (by simp [add_right_comm])) rfl) 0 0,
    e3 (fun x => if par x.1 = 1 ∧ par x.2 = 1 then f (x.1 + 1, x.2) (x.1, x.2 + 1) else 0) (fun a b i j => if_congr (by simp only [p2]) (per a b (by simp [add_right_comm])) rfl) 0 0] at e1
  have r1 := e5 3 3
  --> r1 : rho S 3 3 = f (site n (↑3) (↑3) 1) (site n (↑3) (↑3) 0) + 3 / 4 * ↑(Fintype.card (Sym n))
  have r2 := e5 3 4
  --> r2 : rho S 3 4 = f (site n (↑3) (↑4) 1) (site n (↑3) (↑4) 0) + 3 / 4 * ↑(Fintype.card (Sym n))
  have b1 := e6 3 3 4 3 1 (by omega) (by omega)
  --> b1 : bond S (2 * ↑1 - 1) 3 3 4 3 = f (site n (↑3) (↑3) 1) (site n (↑4) (↑3) 0) + f (site n (↑3) (↑3) 1) (site n (↑4) (↑3) 1)
  have b2 := e6 3 3 2 3 0 (by omega) (by omega)
  --> b2 : bond S (2 * ↑0 - 1) 3 3 2 3 = f (site n (↑3) (↑3) 0) (site n (↑2) (↑3) 0) + f (site n (↑3) (↑3) 0) (site n (↑2) (↑3) 1)
  have b3 := e6 3 4 3 5 1 (by omega) (by omega)
  --> b3 : bond S (2 * ↑1 - 1) 3 4 3 5 = f (site n (↑3) (↑4) 1) (site n (↑3) (↑5) 0) + f (site n (↑3) (↑4) 1) (site n (↑3) (↑5) 1)
  have b4 := e6 3 4 3 3 0 (by omega) (by omega)
  --> b4 : bond S (2 * ↑0 - 1) 3 4 3 3 = f (site n (↑3) (↑4) 0) (site n (↑3) (↑3) 0) + f (site n (↑3) (↑4) 0) (site n (↑3) (↑3) 1)
  norm_num [site, corner] at r1 r2 b1 b2 b3 b4 e1
  --> r1 : rho S 3 3 = f (7, 1) (6, 0) + 3 / 4 * ↑(Fintype.card (Sym n))
  --> r2 : rho S 3 4 = f (8, -1) (7, 0) + 3 / 4 * ↑(Fintype.card (Sym n))
  --> b1 : bond S 1 3 3 4 3 = f (7, 1) (7, 2) + f (7, 1) (8, 1)
  --> b2 : bond S (-1) 3 3 2 3 = f (6, 0) (5, 0) + f (6, 0) (6, -1)
  --> b3 : bond S 1 3 4 3 5 = f (8, -1) (8, -2) + f (8, -1) (9, -1)
  --> b4 : bond S (-1) 3 4 3 3 = f (7, 0) (6, 0) + f (7, 0) (7, 1)
  --> e1 : … = J * (↑n ^ 2 * (f (0, 0) (1, 0) + f (0, 1) (1, 1) + f (1, 0) (2, 0) + f (1, 1) (2, 1)) + ↑n ^ 2 * (f (0, 0) (0, 1) + f (0, 1) (0, 2) + f (1, 0) (1, 1) + f (1, 1) (1, 2))) + ↑n ^ 2 * f (0, 0) (1, 1) + secondDimer * (↑n ^ 2 * f (2, 1) (1, 2))
  have q1 : f (7, 1) (6, 0) = f (0, 0) (1, 1) := (hf _ _).trans (per 3 0 (by norm_num))
  have q2 : f (8, -1) (7, 0) = f (2, 1) (1, 2) := per 3 (-1) (by norm_num)
  have q3 : f (7, 1) (7, 2) = f (1, 1) (1, 2) := per 3 0 (by norm_num)
  have q4 : f (7, 1) (8, 1) = f (1, 1) (2, 1) := per 3 0 (by norm_num)
  have q5 : f (6, 0) (5, 0) = f (1, 0) (2, 0) := (hf _ _).trans (per 2 0 (by norm_num))
  have q6 : f (6, 0) (6, -1) = f (0, 1) (0, 2) := (hf _ _).trans (per 3 (-1) (by norm_num))
  have q7 : f (8, -1) (8, -2) = f (0, 0) (0, 1) := (hf _ _).trans (per 4 (-1) (by norm_num))
  have q8 : f (8, -1) (9, -1) = f (0, 1) (1, 1) := per 4 (-1) (by norm_num)
  have q9 : f (7, 0) (6, 0) = f (0, 0) (1, 0) := (hf _ _).trans (per 3 0 (by norm_num))
  have q10 : f (7, 0) (7, 1) = f (1, 0) (1, 1) := per 3 0 (by norm_num)
  have N0 : 0 ≤ rho S 3 3 + secondDimer * rho S 3 4 := add_nonneg (rho_nonneg ..) (mul_nonneg h0.le (rho_nonneg ..))
  have JΛ : 0 ≤ 1 - J * Λ := by rcases le_total 0 Λ with h | h <;> nlinarith only [h, hb, J0, J1]
  have fin := mul_nonneg (sq_nonneg (n : ℝ)) (add_nonneg (mul_nonneg J0 cell) (mul_nonneg JΛ N0))
  --> fin : 0 ≤ ↑n ^ 2 * (J * (Λ * (rho S 3 3 + secondDimer * rho S 3 4) + (bond S 1 3 3 4 3 + bond S (-1) 3 3 2 3 + bond S 1 3 4 3 5 + bond S (-1) 3 4 3 3)) + (1 - J * Λ) * (rho S 3 3 + secondDimer * rho S 3 4))
  rw [r1, r2, b1, b2, b3, b4, q1, q2, q3, q4, q5, q6, q7, q8, q9, q10] at fin
  have : Nonempty (Sym n) := ⟨⟨_, Good.id⟩⟩
  refine le_of_mul_le_mul_left ?_ (Nat.cast_pos.2 (Fintype.card_pos (α := Sym n)))
  --> ⊢ ↑(Fintype.card (Sym n)) * singletEnergy n ≤ ↑(Fintype.card (Sym n)) * mean (hamiltonian n J) ψ
  rw [e1, singletEnergy]
  --> ⊢ ↑(Fintype.card (Sym n)) * (-3 / 4 * (1 + secondDimer) * ↑n ^ 2) ≤ J * (↑n ^ 2 * (f (0, 0) (1, 0) + f (0, 1) (1, 1) + f (1, 0) (2, 0) + f (1, 1) (2, 1)) + ↑n ^ 2 * (f (0, 0) (0, 1) + f (0, 1) (0, 2) + f (1, 0) (1, 1) + f (1, 1) (1, 2))) + ↑n ^ 2 * f (0, 0) (1, 1) + secondDimer * (↑n ^ 2 * f (2, 1) (1, 2))
  linarith only [fin]
end

end SS
end

/-! ## The trial state: strips of plaquettes, joined by gates -/
noncomputable section
namespace SS
open Finset Function Numerics
open scoped Matrix
attribute [local irreducible] RED

/-- A positive semidefinite kernel. -/
def PK {X : Type} (f : X → X → ℝ) : Prop := ∃ (ι : Type) (_ : Fintype ι) (v : ι → X → ℝ), ∀ x y, f x y = ∑ k, v k x * v k y
section
variable {X Z : Type} {f g : X → X → ℝ}
lemma PK.congr (h : PK f) (e : ∀ x y, g x y = f x y) : PK g := (funext₂ e : g = f) ▸ h
lemma PK.one (v : X → ℝ) : PK fun x y => v x * v y := ⟨Unit, inferInstance, fun _ => v, by simp⟩
lemma PK.add (a : PK f) (b : PK g) : PK fun x y => f x y + g x y := by
  obtain ⟨ι, _, v, a⟩ := a; obtain ⟨κ, _, w, b⟩ := b
  exact ⟨ι ⊕ κ, inferInstance, Sum.elim v w, by simp [a, b]⟩
lemma PK.mul (a : PK f) (b : PK g) : PK fun x y => f x y * g x y := by
  obtain ⟨ι, _, v, a⟩ := a; obtain ⟨κ, _, w, b⟩ := b
  refine ⟨ι × κ, inferInstance, fun k x => v k.1 x * w k.2 x, fun x y => ?_⟩
  simp only [a, b, sum_mul_sum, Fintype.sum_prod_type]
  exact sum_congr rfl fun _ _ => sum_congr rfl fun _ _ => by ring
lemma PK.comp (a : PK f) (p : Z → X) : PK fun x y => f (p x) (p y) := by
  obtain ⟨ι, _, v, a⟩ := a; exact ⟨ι, inferInstance, fun k x => v k (p x), fun _ _ => a _ _⟩
lemma PK.sum2 [Fintype Z] {f : X × Z → X × Z → ℝ} (a : PK f) : PK fun x y => ∑ z, ∑ w, f (x, z) (y, w) := by
  obtain ⟨ι, _, v, a⟩ := a
  --> ι : Type;  w✝ : Fintype ι;  v : ι → X × Z → ℝ;  a : ∀ (x y : X × Z), f x y = ∑ k, v k x * v k y
  exact ⟨ι, inferInstance, fun k x => ∑ z, v k (x, z), fun x y => by simp only [a, sum_mul_sum, sum_comm (t := (univ : Finset ι))]⟩
lemma PK.prod (s : Finset Z) {f : Z → X → X → ℝ} (a : ∀ z, PK (f z)) : PK fun x y => ∏ z ∈ s, f z x y := by
  induction s using Finset.cons_induction with
  | empty => simpa using PK.one fun _ : X => 1
  | cons z s h ih => simpa only [prod_cons] using (a z).mul ih
lemma PK.of_psd {n : ℕ} {m : ℕ → ℕ → ℝ} (h : psd n m) (s : ∀ i j : Fin n, m i j = m j i) : PK fun i j : Fin n => m i j := by
  have hM : (Matrix.of fun i j : Fin n => m i j).PosSemidef := by
    refine .of_dotProduct_mulVec_nonneg (by ext i j; simpa using s _ _) fun x => ?_
    --> x : Fin n → ℝ  ⊢ 0 ≤ star x ⬝ᵥ (Matrix.of fun i j => m ↑i ↑j) *ᵥ x
    simpa [sum_range, dotProduct, Matrix.mulVec, mul_sum, mul_assoc] using h fun i => if h : i < n then x ⟨i, h⟩ else 0
  obtain ⟨k, w, hw⟩ := Matrix.posSemidef_iff_eq_sum_vecMulVec.1 hM
  --> k : ℕ;  w : Fin k → Fin n → ℝ
  --> hw : (Matrix.of fun i j => m ↑i ↑j) = ∑ i, Matrix.vecMulVec (w i) (star (w i))
  exact ⟨Fin k, inferInstance, w, fun i j => by simpa [Matrix.sum_apply, Matrix.vecMulVec_apply] using congrFun (congrFun hw i) j⟩
end

lemma PK.of_psd' {n : ℕ} {m : ℕ → ℕ → ℝ} (h : psd n m) : PK fun i j : Fin n => (m i j + m j i) / 2 := by
  refine PK.of_psd (m := fun i j => (m i j + m j i) / 2) (fun x => ?_) fun _ _ => by rw [add_comm]
  have b := h x
  rw [sum_comm] at b
  --> b : 0 ≤ ∑ y ∈ range n, ∑ x_1 ∈ range n, x x_1 * m x_1 y * x y
  refine (div_nonneg (add_nonneg (h x) b) zero_le_two).trans_eq ?_
  --> ⊢ (∑ i ∈ range n, ∑ j ∈ range n, x i * m i j * x j + ∑ y ∈ range n, ∑ x_1 ∈ range n, x x_1 * m x_1 y * x y) / 2 = …
  simp only [← sum_add_distrib, sum_div]
  --> ⊢ ∑ x_1 ∈ range n, ∑ i ∈ range n, (x x_1 * m x_1 i * x i + x i * m i x_1 * x x_1) / 2 = ∑ x_1 ∈ range n, ∑ x_2 ∈ range n, x x_1 * ((m x_1 x_2 + m x_2 x_1) / 2) * x x_2
  exact scongr fun _ _ => scongr fun _ _ => by ring

abbrev Bd := Fin nm × Fin 7
abbrev Pl := Fin 16
abbrev M16 := Matrix Pl Pl ℝ
/-- An operator on a bond: component `q` of rank `r` on the spins, times `X` on the multiplets. -/
def env (z r q : ℕ) (X : ℕ → ℕ → ℝ) (x : Bd × Bd) : ℝ := X x.1.1 x.2.1 * GA z r q (jj x.1.1) (jj x.2.1) x.1.2 x.2.2
def Am (z i : ℕ) (a : Bd) (s : ℕ) (b : Bd) : ℝ := ∑ k ∈ range 6, RZ z i k b.1 a.1 * CS z (jj a.1) k (jj b.1) s b.2 a.2
def T0 (z i s t : ℕ) : Matrix (Bd × Bd) (Bd × Bd) ℝ := .of fun a b => Am z i a.1 s b.1 * Am z i a.2 t b.2
lemma eye_fin {n : ℕ} (a b : Fin n) : eye a b = if a = b then 1 else 0 := by simp [eye, Fin.ext_iff]
lemma eye_comm (a b : ℕ) : eye a b = eye b a := by simp [eye, eq_comm]

lemma sum_bonds (h : Facts) (F : ℕ → ℕ → ℕ → ℕ → ℕ → ℕ → ℝ) : ∑ x : Bd × Bd, F x.1.1 x.2.1 (jj x.1.1) (jj x.2.1) x.1.2 x.2.2 =
    ∑ l ∈ range 4, ∑ h ∈ range 4, ∑ a ∈ range (extent l), ∑ c ∈ range (extent h), ∑ m ∈ range 7, ∑ n ∈ range 7, F (start l + a) (start h + c) l h m n := by
  have k (F : ℕ → ℕ → ℕ → ℝ) : ∑ x : Bd, F x.1 (jj x.1) x.2 = ∑ l ∈ range 4, ∑ a ∈ range (extent l), ∑ m ∈ range 7, F (start l + a) l m := by
    calc _ = ∑ a ∈ range nm, ∑ m ∈ range 7, F a (jj a) m := by simp only [sum_range, Fintype.sum_prod_type]
      _ = _ := by
        rw [← h.blocks.1, start, sum_prefix]
        --> ⊢ ∑ l ∈ range 4, ∑ m ∈ range (extent l), ∑ m_1 ∈ range 7, F (∑ k ∈ range l, extent k + m) (jj (∑ k ∈ range l, extent k + m)) m_1 = …
        exact scongr fun l hl => scongr fun a ha => by rw [← start, h.blocks.2.1 l hl a ha]
  rw [Fintype.sum_prod_type, k fun a l m => ∑ y : Bd, F a y.1 l (jj y.1) m y.2]
  --> ⊢ ∑ l ∈ range 4, ∑ a ∈ range (extent l), ∑ m ∈ range 7, ∑ y, F (start l + a) (↑y.1) l (jj ↑y.1) m ↑y.2 = …
  refine scongr fun l _ => Eq.trans (scongr fun a _ => ?_) sum_comm
  --> l : ℕ;  x✝¹ : l < 4;  a : ℕ;  x✝ : a < extent l
  --> ⊢ … = ∑ y ∈ range 4, ∑ c ∈ range (extent y), ∑ m ∈ range 7, ∑ n ∈ range 7, F (start l + a) (start y + c) l y m n
  rw [scongr fun m _ => k fun c h n => F (start l + a) c l h m n, sum_comm]
  --> ⊢ ∑ y ∈ range 4, ∑ x ∈ range 7, ∑ a_1 ∈ range (extent y), ∑ m ∈ range 7, F (start l + a) (start y + a_1) l y x m = …
  exact scongr fun _ _ => sum_comm

lemma env_dot (h : Facts) (r q e p : ℕ) (X Y : ℕ → ℕ → ℝ) : env 0 r q X ⬝ᵥ env 1 e p Y = ∑ l ∈ range 4, ∑ h ∈ range 4,
    DOT r q e p l h * ∑ a ∈ range (extent l), ∑ c ∈ range (extent h), X (start l + a) (start h + c) * Y (start l + a) (start h + c) := by
  refine (sum_bonds h fun a c l h m n => X a c * GA 0 r q l h m n * (Y a c * GA 1 e p l h m n)).trans ?_
  --> ⊢ ∑ l ∈ range 4, ∑ h ∈ range 4, ∑ a ∈ range (extent l), ∑ c ∈ range (extent h), ∑ m ∈ range 7, ∑ n ∈ range 7, X (start l + a) (start h + c) * GA 0 r q l h m n * (Y (start l + a) (start h + c) * GA 1 e p l h m n) = …
  simp only [mul_sum]; simp only [DOT, sum_mul]
  --> ⊢ … = ∑ x ∈ range 4, ∑ x_1 ∈ range 4, ∑ x_2 ∈ range (extent x), ∑ i ∈ range (extent x_1), ∑ x_3 ∈ range 7, ∑ i_1 ∈ range 7, GA 0 r q x x_1 x_3 i_1 * GA 1 e p x x_1 x_3 i_1 * (X (start x + x_2) (start x_1 + i) * Y (start x + x_2) (start x_1 + i))
  iterate 6 refine sum_congr rfl fun _ _ => ?_
  --> x✝¹⁰ : x✝¹¹ ∈ range 4;  x✝⁸ : x✝⁹ ∈ range 4;  x✝⁶ : x✝⁷ ∈ range (extent x✝¹¹)
  --> x✝⁴ : x✝⁵ ∈ range (extent x✝⁹);  x✝² : x✝³ ∈ range 7;  x✝ : x✝¹ ∈ range 7
  --> ⊢ X (start x✝¹¹ + x✝⁷) (start x✝⁹ + x✝⁵) * GA 0 r q x✝¹¹ x✝⁹ x✝³ x✝¹ * (Y (start x✝¹¹ + x✝⁷) (start x✝⁹ + x✝⁵) * GA 1 e p x✝¹¹ x✝⁹ x✝³ x✝¹) = GA 0 r q x✝¹¹ x✝⁹ x✝³ x✝¹ * GA 1 e p x✝¹¹ x✝⁹ x✝³ x✝¹ * (X (start x✝¹¹ + x✝⁷) (start x✝⁹ + x✝⁵) * Y (start x✝¹¹ + x✝⁷) (start x✝⁹ + x✝⁵))
  ring

lemma env_T0 (h : Facts) (z r q i s t : ℕ) (X : ℕ → ℕ → ℝ) (x : Bd × Bd) : (env z r q X ᵥ* T0 z i s t) x =
    ∑ k ∈ range 6, ∑ g ∈ range 6, ∑ h ∈ range 4, ∑ l ∈ range 4, sandwich z r q l h k g (jj x.1.1) (jj x.2.1) s t x.1.2 x.2.2 *
      ∑ c ∈ range (extent h), (∑ a ∈ range (extent l), RZ z i k x.1.1 (start l + a) * X (start l + a) (start h + c)) * RZ z i g x.2.1 (start h + c) := by
  conv_lhs => simp only [Matrix.vecMul, dotProduct, T0, Matrix.of_apply, Am, sum_mul_sum]; simp only [mul_sum, sum_comm (s := (univ : Finset (Bd × Bd)))]
  --> ⊢ ∑ x_1 ∈ range 6, ∑ y ∈ range 6, ∑ x_2, env z r q X x_2 * (RZ z i x_1 ↑x.1.1 ↑x_2.1.1 * CS z (jj ↑x_2.1.1) x_1 (jj ↑x.1.1) s ↑x.1.2 ↑x_2.1.2 * (RZ z i y ↑x.2.1 ↑x_2.2.1 * CS z (jj ↑x_2.2.1) y (jj ↑x.2.1) t ↑x.2.2 ↑x_2.2.2)) = …
  refine scongr fun k _ => scongr fun g _ => (sum_bonds h fun a c l h m n => X a c * GA z r q l h m n *
    (RZ z i k x.1.1 a * CS z l k (jj x.1.1) s x.1.2 m * (RZ z i g x.2.1 c * CS z h g (jj x.2.1) t x.2.2 n))).trans ?_
  --> k : ℕ;  x✝¹ : k < 6;  g : ℕ;  x✝ : g < 6
  --> ⊢ ∑ l ∈ range 4, ∑ h ∈ range 4, ∑ a ∈ range (extent l), ∑ c ∈ range (extent h), ∑ m ∈ range 7, ∑ n ∈ range 7, X (start l + a) (start h + c) * GA z r q l h m n * (RZ z i k (↑x.1.1) (start l + a) * CS z l k (jj ↑x.1.1) s (↑x.1.2) m * (RZ z i g (↑x.2.1) (start h + c) * CS z h g (jj ↑x.2.1) t (↑x.2.2) n)) = …
  refine sum_comm.trans (scongr fun _ _ => scongr fun _ _ => sum_comm.trans ?_)
  --> x✝² : x✝³ < 4;  x✝ : x✝¹ < 4  ⊢ (long)
  simp only [mul_sum, sum_mul]; simp only [sandwich, skip_zero]; simp only [mul_sum, sum_mul]
  iterate 4 refine sum_congr rfl fun _ _ => ?_
  --> x✝¹⁰ : x✝¹¹ < 4;  x✝⁸ : x✝⁹ < 4;  x✝⁶ : x✝⁷ ∈ range (extent x✝¹¹);  x✝⁴ : x✝⁵ ∈ range (extent x✝⁹)
  --> x✝² : x✝³ ∈ range 7;  x✝ : x✝¹ ∈ range 7  ⊢ (long)
  ring

lemma flag_zero {n : ℕ} {f : ℕ → ℝ} (h : (∑ i ∈ range n, if f i = 0 then 0 else 1) = 0) {i : ℕ} (hi : i ∈ range n) : f i = 0 := by
  simpa using sum_eq_zero_iff.1 h i hi
lemma quick_eq (z r q l h k g j f s t x y : ℕ) : quick z r q l h k g j f s t x y = sandwich z r q l h k g j f s t x y := by
  rw [quick, ite_eq_right_iff]; simp only [sandwich, skip_zero, CSN]
  --> ⊢ (∑ m ∈ range 7, if CS z l k j s x m = 0 then 0 else 1) = 0 ∨ (∑ m ∈ range 7, if CS z h g f t y m = 0 then 0 else 1) = 0 → 0 = ∑ x_1 ∈ range 7, CS z l k j s x x_1 * ∑ n ∈ range 7, CS z h g f t y n * GA z r q l h x_1 n
  rintro (e | e)
  --> e : (∑ m ∈ range 7, if CS z l k j s x m = 0 then 0 else 1) = 0
  · exact (sum_eq_zero fun m hm => mul_eq_zero_of_left (flag_zero e hm) _).symm
  --> e : (∑ m ∈ range 7, if CS z h g f t y m = 0 then 0 else 1) = 0
  · exact (sum_eq_zero fun m _ => mul_eq_zero_of_right _ (sum_eq_zero fun n hn => mul_eq_zero_of_left (flag_zero e hn) _)).symm
lemma uses_eq (z w k g j f : ℕ) (B : ℕ → ℕ → ℝ) : (if uses z w k g j f = 0 then 0 else ∑ h ∈ range 4, ∑ l ∈ range 4, CN1 z l h k g j f w * B h l) =
    ∑ h ∈ range 4, ∑ l ∈ range 4, CN1 z l h k g j f w * B h l := by
  rw [ite_eq_right_iff, uses]
  --> ⊢ (∑ h ∈ range 4, ∑ l ∈ range 4, if CN1 z l h k g j f w = 0 then 0 else 1) = 0 → 0 = …
  exact fun e => (sum_eq_zero fun h hh => sum_eq_zero fun l hl => mul_eq_zero_of_left (flag_zero (sum_eq_zero_iff.1 e h hh) hl) _).symm

def fixv (z i : ℕ) := env z 0 0 (FIX z i)
def defv (z i : ℕ) := env z 0 0 (DEF z i)
def lv := env 0 0 0 eye
lemma fixv_zero (i : ℕ) : fixv 0 i = lv := by rw [fixv, lv]; /-> ⊢ env 0 0 0 (FIX 0 i) = env 0 0 0 eye -/ exact congrArg _ (funext₂ fun a c => by simp [FIX])
/-- The transfer matrix of a plaquette, with the reset. -/
def Tm (i : ℕ) (s t : Pl) : Matrix (Bd × Bd) (Bd × Bd) ℝ := T0 0 i s t + (phi s * phi t / PN / TAU i) • Matrix.vecMulVec (defv 1 i) (defv 0 i)
def Em (i : ℕ) (O : M16) : Matrix (Bd × Bd) (Bd × Bd) ℝ := ∑ s, ∑ t, O s t • Tm i s t
lemma Em_one (i : ℕ) : Em i 1 = ∑ s, Tm i s s := by simp [Em, Matrix.one_apply]
lemma T0_mulVec (i s t : ℕ) (v) : T0 0 i s t *ᵥ v = v ᵥ* T0 1 i s t := by
  rw [← Matrix.vecMul_transpose]; refine congrArg _ ?_; ext a b; /-> a b : Bd × Bd  ⊢ (T0 0 i s t)ᵀ a b = T0 1 i s t a b -/ simp [T0, Am, RZ, CS]
lemma vec_Tm (i s t v) : v ᵥ* Tm i s t = v ᵥ* T0 0 i s t + (phi s * phi t / PN * (v ⬝ᵥ defv 1 i / TAU i)) • defv 0 i := by
  simp only [Tm, Matrix.vecMul_add, Matrix.vecMul_smul, Matrix.vecMul_vecMulVec]; /-> ⊢ v ᵥ* T0 0 i ↑s ↑t + (phi ↑s * phi ↑t / PN / TAU i) • (v ⬝ᵥ defv 1 i) • defv 0 i = … -/ module
lemma Tm_vec (i s t v) : Tm i s t *ᵥ v = v ᵥ* T0 1 i s t + (phi s * phi t / PN * (defv 0 i ⬝ᵥ v / TAU i)) • defv 1 i := by
  simp only [Tm, Matrix.add_mulVec, Matrix.smul_mulVec, Matrix.vecMulVec_mulVec, T0_mulVec, op_smul_eq_smul]; /-> ⊢ v ᵥ* T0 1 i ↑s ↑t + (phi ↑s * phi ↑t / PN / TAU i) • (defv 0 i ⬝ᵥ v) • defv 1 i = … -/ module
lemma nx_lt (i : ℕ) : nx i < 3 := Nat.mod_lt _ (by omega)
def pushf (i r : ℕ) (X : ℕ → ℕ → ℝ) (b d : ℕ) : ℝ := (∑ k ∈ range 6, ∑ h ∈ range 4, ∑ c ∈ range (extent h),
  (∑ l ∈ range 4, CN2 r l h k (jj b) (jj d) * ∑ a ∈ range (extent l), RZ 0 i k b (start l + a) * X (start l + a) (start h + c)) * RZ 0 i k d (start h + c)) / DEN
  + eye r 0 * (env 0 0 0 X ⬝ᵥ defv 1 i) / TAU i * DEF 0 i b d

section
variable (h : Facts)
include h
lemma open0 {z : ℕ} (hz : z < 2) (i : ℕ) (s t : Pl) :
    fixv z (nx i) ᵥ* T0 z i s t = ∑ w ∈ range 70, ∑ q ∈ range 9, TT z w q s t • env z (rk w) q (OPEN0 z i w) := by
  ext x
  --> x : Bd × Bd  ⊢ (fixv z (nx i) ᵥ* T0 z i ↑s ↑t) x = (∑ w ∈ range 70, …) x
  have key {l e k g : ℕ} (hl : l < 4) (he : e < 4) (hk : k < 6) (hg : g < 6) : sandwich z 0 0 l e k g (jj x.1.1) (jj x.2.1) s t x.1.2 x.2.2 =
      (∑ w ∈ range 70, CN1 z l e k g (jj x.1.1) (jj x.2.1) w * ∑ q ∈ range 9, TT z w q s t * GA z (rk w) q (jj x.1.1) (jj x.2.1) x.1.2 x.2.2) / DEN := by
    rw [eq_div_iff h.ranks.1, mul_comm, ← quick_eq, h.opening s s.2 t t.2 z hz l hl e he k hk g hg _ (h.blocks.2.2 _ x.1.1.2) _ (h.blocks.2.2 _ x.2.1.2) _ x.1.2.2 _ x.2.2.2]
    --> ⊢ (if terms (↑s) (↑t) z l e k g (jj ↑x.1.1) (jj ↑x.2.1) = 0 then 0 else ∑ w ∈ range 70, if … = 0 then 0 else CN1 z l e k g (jj ↑x.1.1) (jj ↑x.2.1) w * ∑ q ∈ range 9, if TT z w q ↑s ↑t = 0 then 0 else …) = ∑ w ∈ range 70, CN1 z l e k g (jj ↑x.1.1) (jj ↑x.2.1) w * ∑ q ∈ range 9, TT z w q ↑s ↑t * GA z (rk w) q (jj ↑x.1.1) (jj ↑x.2.1) ↑x.1.2 ↑x.2.2
    simp only [skip_zero]
    --> ⊢ (if … then 0 else ∑ x_1 ∈ range 70, CN1 z l e k g (jj ↑x.1.1) (jj ↑x.2.1) x_1 * ∑ x_2 ∈ range 9, TT z x_1 x_2 ↑s ↑t * GA z (rk x_1) x_2 (jj ↑x.1.1) (jj ↑x.2.1) ↑x.1.2 ↑x.2.2) = ∑ x_1 ∈ range 70, CN1 z l e k g (jj ↑x.1.1) (jj ↑x.2.1) x_1 * ∑ x_2 ∈ range 9, TT z x_1 x_2 ↑s ↑t * GA z (rk x_1) x_2 (jj ↑x.1.1) (jj ↑x.2.1) ↑x.1.2 ↑x.2.2
    refine ite_eq_right_iff.2 fun e => (sum_eq_zero fun u hu => ?_).symm
    --> he : e✝ < 4;  e : terms (↑s) (↑t) z l e✝ k g (jj ↑x.1.1) (jj ↑x.2.1) = 0;  u : ℕ;  hu : u ∈ range 70
    --> ⊢ CN1 z l e✝ k g (jj ↑x.1.1) (jj ↑x.2.1) u * ∑ x_1 ∈ range 9, TT z u x_1 ↑s ↑t * GA z (rk u) x_1 (jj ↑x.1.1) (jj ↑x.2.1) ↑x.1.2 ↑x.2.2 = 0
    have := sum_eq_zero_iff.1 e u hu
    --> this : (if CNZ z l e✝ k g (jj ↑x.1.1) (jj ↑x.2.1) u = 0 then 0 else ∑ q ∈ range 9, if TT z u q ↑s ↑t = 0 then 0 else 1) = 0
    split_ifs at this with c
    --> c : CNZ z l e✝ k g (jj ↑x.1.1) (jj ↑x.2.1) u = 0;  this : 0 = 0
    · simp [CNZ] at c; /-> c : CN1 z l e✝ k g (jj ↑x.1.1) (jj ↑x.2.1) u = 0 -/ simp [c]
    --> c : ¬CNZ z l e✝ k g (jj ↑x.1.1) (jj ↑x.2.1) u = 0
    --> this : (∑ q ∈ range 9, if TT z u q ↑s ↑t = 0 then 0 else 1) = 0
    · exact mul_eq_zero_of_right _ (sum_eq_zero fun n hn => mul_eq_zero_of_left (flag_zero this hn) _)
  rw [fixv, env_T0 h, scongr fun k hk => scongr fun g hg => scongr fun e he => scongr fun l hl => by rw [key hl he hk hg]]
  --> ⊢ ∑ i_1 ∈ range 6, ∑ i_2 ∈ range 6, ∑ i_3 ∈ range 4, ∑ i_4 ∈ range 4, (∑ w ∈ range 70, CN1 z i_4 i_3 i_1 i_2 (jj ↑x.1.1) (jj ↑x.2.1) w * ∑ q ∈ range 9, TT z w q ↑s ↑t * GA z (rk w) q (jj ↑x.1.1) (jj ↑x.2.1) ↑x.1.2 ↑x.2.2) / DEN * ∑ c ∈ range (extent i_3), (∑ a ∈ range (extent i_4), RZ z i i_1 (↑x.1.1) (start i_4 + a) * FIX z (nx i) (start i_4 + a) (start i_3 + c)) * RZ z i i_2 (↑x.2.1) (start i_3 + c) = …
  have r (K L W Q : Finset ℕ) (c : ℕ → ℕ → ℕ → ℕ → ℕ → ℝ) (T G : ℕ → ℕ → ℝ) (B : ℕ → ℕ → ℕ → ℕ → ℝ) (D : ℝ) :
      ∑ k ∈ K, ∑ g ∈ K, ∑ e ∈ L, ∑ l ∈ L, (∑ w ∈ W, c l e k g w * ∑ q ∈ Q, T w q * G w q) / D * B l e k g =
      ∑ w ∈ W, ∑ q ∈ Q, T w q * ((∑ k ∈ K, ∑ g ∈ K, ∑ e ∈ L, ∑ l ∈ L, c l e k g w * B l e k g) / D * G w q) := by
    simp only [mul_sum, sum_mul, sum_div]; simp only [sum_comm (t := Q)]; simp only [sum_comm (t := W)]
    --> ⊢ ∑ y ∈ W, ∑ x ∈ Q, ∑ x_1 ∈ K, ∑ x_2 ∈ K, ∑ x_3 ∈ L, ∑ x_4 ∈ L, c x_4 x_3 x_1 x_2 y * (T y x * G y x) / D * B x_4 x_3 x_1 x_2 = ∑ y ∈ W, ∑ x ∈ Q, ∑ x_1 ∈ K, ∑ x_2 ∈ K, ∑ x_3 ∈ L, ∑ i ∈ L, T y x * (c i x_3 x_1 x_2 y * B i x_3 x_1 x_2 / D * G y x)
    iterate 6 refine sum_congr rfl fun _ _ => ?_
    --> x✝¹⁰ : x✝¹¹ ∈ W;  x✝⁸ : x✝⁹ ∈ Q;  x✝⁶ : x✝⁷ ∈ K;  x✝⁴ : x✝⁵ ∈ K;  x✝² : x✝³ ∈ L;  x✝ : x✝¹ ∈ L
    --> ⊢ c x✝¹ x✝³ x✝⁷ x✝⁵ x✝¹¹ * (T x✝¹¹ x✝⁹ * G x✝¹¹ x✝⁹) / D * B x✝¹ x✝³ x✝⁷ x✝⁵ = T x✝¹¹ x✝⁹ * (c x✝¹ x✝³ x✝⁷ x✝⁵ x✝¹¹ * B x✝¹ x✝³ x✝⁷ x✝⁵ / D * G x✝¹¹ x✝⁹)
    ring
  rw [r]
  --> ⊢ ∑ w ∈ range 70, ∑ q ∈ range 9, TT z w q ↑s ↑t * ((∑ k ∈ range 6, ∑ g ∈ range 6, ∑ e ∈ range 4, ∑ l ∈ range 4, CN1 z l e k g (jj ↑x.1.1) (jj ↑x.2.1) w * ∑ c ∈ range (extent e), (∑ a ∈ range (extent l), RZ z i k (↑x.1.1) (start l + a) * FIX z (nx i) (start l + a) (start e + c)) * RZ z i g (↑x.2.1) (start e + c)) / DEN * …) = …
  simp only [Finset.sum_apply, Pi.smul_apply, smul_eq_mul, env, OPEN0, skip_zero, uses_eq, BR]

lemma defv_eq {z : ℕ} (hz : z < 2) (i : ℕ) : defv z i = fixv z i - ∑ s : Pl, fixv z (nx i) ᵥ* T0 z i s s := by
  ext x
  --> x : Bd × Bd  ⊢ defv z i x = (fixv z i - ∑ s, fixv z (nx i) ᵥ* T0 z i ↑s ↑s) x
  simp only [open0 h hz, sum_comm (s := (univ : Finset Pl)), ← sum_smul]
  --> ⊢ defv z i x = (fixv z i - ∑ x ∈ range 70, ∑ x_1 ∈ range 9, (∑ i, TT z x x_1 ↑i ↑i) • env z (rk x) x_1 (OPEN0 z i x)) x
  simp only [defv, fixv, env, DEF, sub_mul, Pi.sub_apply, sum_mul (range 70), Finset.sum_apply, Pi.smul_apply]
  --> ⊢ FIX z i ↑x.1.1 ↑x.2.1 * GA z 0 0 (jj ↑x.1.1) (jj ↑x.2.1) ↑x.1.2 ↑x.2.2 - ∑ i_1 ∈ range 70, TRW z i_1 * OPEN0 z i i_1 ↑x.1.1 ↑x.2.1 * GA z 0 0 (jj ↑x.1.1) (jj ↑x.2.1) ↑x.1.2 ↑x.2.2 = FIX z i ↑x.1.1 ↑x.2.1 * GA z 0 0 (jj ↑x.1.1) (jj ↑x.2.1) ↑x.1.2 ↑x.2.2 - ∑ c ∈ range 70, ∑ c_1 ∈ range 9, (∑ i, TT z c c_1 ↑i ↑i) • (OPEN0 z i c ↑x.1.1 ↑x.2.1 * GA z (rk c) c_1 (jj ↑x.1.1) (jj ↑x.2.1) ↑x.1.2 ↑x.2.2)
  refine congrArg _ (scongr fun w hw => ?_)
  --> w : ℕ;  hw : w < 70
  --> ⊢ TRW z w * OPEN0 z i w ↑x.1.1 ↑x.2.1 * … = ∑ c ∈ range 9, (∑ i, TT z w c ↑i ↑i) • (OPEN0 z i w ↑x.1.1 ↑x.2.1 * GA z (rk w) c (jj ↑x.1.1) (jj ↑x.2.1) ↑x.1.2 ↑x.2.2)
  obtain ⟨a, b⟩ := h.traces z hz w hw
  --> a : TRW z w = 0 ∨ rk w = 0;  b : ∀ q < 9, ∑ s ∈ range 16, TT z w q s s = eye q 0 * TRW z w
  simp only [sum_range (n := 16)] at b
  --> b : ∀ q < 9, ∑ i, TT z w q ↑i ↑i = eye q 0 * TRW z w
  rw [scongr fun q hq => by rw [b q hq]]
  --> ⊢ … = ∑ i_1 ∈ range 9, (eye i_1 0 * TRW z w) • (OPEN0 z i w ↑x.1.1 ↑x.2.1 * GA z (rk w) i_1 (jj ↑x.1.1) (jj ↑x.2.1) ↑x.1.2 ↑x.2.2)
  rcases a with a | a <;> simp [eye, a, mul_assoc]

lemma open1 {z : ℕ} (hz : z < 2) (i : ℕ) (s t : Pl) : fixv z (nx i) ᵥ* T0 z i s t + (phi s * phi t / PN * 1) • defv z i =
    ∑ w ∈ range 70, ∑ q ∈ range 9, TT z w q s t • env z (rk w) q (OPEN z i w) := by
  ext x
  --> x : Bd × Bd  ⊢ (fixv z (nx i) ᵥ* T0 z i ↑s ↑t + …) x = (∑ w ∈ range 70, …) x
  simp only [open0 h hz, Pi.add_apply, Finset.sum_apply, Pi.smul_apply, smul_eq_mul, defv, env, OPEN, add_mul, mul_add, sum_add_distrib]
  refine congrArg _ ?_
  --> ⊢ phi ↑s * phi ↑t / PN * 1 * (DEF z i ↑x.1.1 ↑x.2.1 * GA z 0 0 (jj ↑x.1.1) (jj ↑x.2.1) ↑x.1.2 ↑x.2.2) = ∑ x_1 ∈ range 70, ∑ x_2 ∈ range 9, TT z x_1 x_2 ↑s ↑t * (eye x_1 0 * (DEF z i ↑x.1.1 ↑x.2.1 / PN) * GA z (rk x_1) x_2 (jj ↑x.1.1) (jj ↑x.2.1) ↑x.1.2 ↑x.2.2)
  rw [sum_eq_single_of_mem 0 (by simp) fun w _ hw => by simp [eye, hw], scongr fun q hq => by rw [h.singlet z hz q hq s s.2 t t.2]]
  --> ⊢ … = ∑ i_1 ∈ range 9, eye i_1 0 * (phi ↑s * phi ↑t) * (eye 0 0 * (DEF z i ↑x.1.1 ↑x.2.1 / PN) * GA z (rk 0) i_1 (jj ↑x.1.1) (jj ↑x.2.1) ↑x.1.2 ↑x.2.2)
  simp [eye, h.ranks.2.2.1]; /-> ⊢ phi ↑s * phi ↑t / PN * … = phi ↑s * phi ↑t * (DEF z i ↑x.1.1 ↑x.2.1 / PN * GA z 0 0 (jj ↑x.1.1) (jj ↑x.2.1) ↑x.1.2 ↑x.2.2) -/ ring

lemma lv_defv (i : ℕ) : lv ⬝ᵥ defv 1 i = TAU i := by rw [lv, defv, env_dot h, TAU]
lemma lv_rv {i : ℕ} (hi : i < 3) : lv ⬝ᵥ fixv 1 i = 1 := by
  rw [lv, fixv, env_dot h, ← div_self (h.traced i hi)]
  --> ⊢ ∑ l ∈ range 4, ∑ h ∈ range 4, DOT 0 0 0 0 l h * ∑ a ∈ range (extent l), ∑ c ∈ range (extent h), eye (start l + a) (start h + c) * FIX 1 i (start l + a) (start h + c) = RT i / RT i
  simp only [FIX, one_ne_zero, if_false, ← mul_div_assoc, ← sum_div]; /-> ⊢ (∑ i_1 ∈ range 4, ∑ i_2 ∈ range 4, DOT 0 0 0 0 i_1 i_2 * ∑ i_3 ∈ range (extent i_1), ∑ i_4 ∈ range (extent i_2), eye (start i_1 + i_3) (start i_2 + i_4) * RA i (start i_1 + i_3) (start i_2 + i_4)) / RT i = RT i / RT i -/ rw [← RT]
lemma phi_sum : ∑ s : Pl, phi s * phi s / PN = 1 := by rw [← sum_div, ← sum_range fun s => phi s * phi s]; /-> ⊢ (∑ i ∈ range 16, phi i * phi i) / PN = 1 -/ exact div_self h.ranks.2.1.ne'
variable {i : ℕ} (hi : i < 3)
include hi
lemma lv_Tm (s t : Pl) : lv ᵥ* Tm i s t = fixv 0 (nx i) ᵥ* T0 0 i s t + (phi s * phi t / PN * 1) • defv 0 i := by
  rw [vec_Tm, lv_defv h, div_self (h.reset i hi).1.ne', fixv_zero]
lemma Tm_rv (s t : Pl) : Tm i s t *ᵥ fixv 1 (nx i) = fixv 1 (nx i) ᵥ* T0 1 i s t + (phi s * phi t / PN * 1) • defv 1 i := by
  have : defv 0 i ⬝ᵥ fixv 1 (nx i) = TAU i := by
    simp only [← lv_defv h, defv_eq h zero_lt_two, defv_eq h one_lt_two, fixv_zero, sub_dotProduct, dotProduct_sub, lv_rv h hi, lv_rv h (nx_lt i),
      sum_dotProduct, dotProduct_sum, ← T0_mulVec, Matrix.dotProduct_mulVec]
  rw [Tm_vec, this, div_self (h.reset i hi).1.ne']
lemma lv_Em (v) : lv ⬝ᵥ Em i 1 *ᵥ v = lv ⬝ᵥ v := by
  rw [Matrix.dotProduct_mulVec]; refine congrArg (· ⬝ᵥ v) ?_
  --> ⊢ lv ᵥ* Em i 1 = lv
  simp only [Em_one, Matrix.vecMul_sum, lv_Tm h hi, sum_add_distrib, mul_one, ← sum_smul, phi_sum h, one_smul]
  --> ⊢ ∑ x, fixv 0 (nx i) ᵥ* T0 0 i ↑x ↑x + defv 0 i = lv
  rw [defv_eq h zero_lt_two, add_sub_cancel, fixv_zero]
lemma Em_rv : Em i 1 *ᵥ fixv 1 (nx i) = fixv 1 i := by
  simp only [Em_one, Matrix.sum_mulVec, Tm_rv h hi, sum_add_distrib, mul_one, ← sum_smul, phi_sum h, one_smul]
  --> ⊢ ∑ x, fixv 1 (nx i) ᵥ* T0 1 i ↑x ↑x + defv 1 i = fixv 1 i
  rw [defv_eq h one_lt_two, add_sub_cancel]
omit hi in
lemma env_push {r q : ℕ} (hr : r < 5) (hq : q < 9) (i X) : env 0 r q X ᵥ* Em i 1 = env 0 r q (pushf i r X) := by
  ext x
  --> x : Bd × Bd  ⊢ (env 0 r q X ᵥ* Em i 1) x = env 0 r q (pushf i r X) x
  have j1 := h.blocks.2.2 _ x.1.1.2
  --> j1 : jj ↑x.1.1 < 4
  have j2 := h.blocks.2.2 _ x.2.1.2
  --> j2 : jj ↑x.2.1 < 4
  simp only [Em_one, Matrix.vecMul_sum, vec_Tm, sum_add_distrib, ← sum_smul, ← sum_mul, phi_sum h, one_mul]
  --> ⊢ (∑ x, env 0 r q X ᵥ* T0 0 i ↑x ↑x + (env 0 r q X ⬝ᵥ defv 1 i / TAU i) • defv 0 i) x = env 0 r q (pushf i r X) x
  rw [env, pushf, add_mul, Pi.add_apply]
  refine congrArg₂ _ ?_ ?_
  --> ⊢ (∑ x, env 0 r q X ᵥ* T0 0 i ↑x ↑x) x = (∑ k ∈ range 6, ∑ h ∈ range 4, ∑ c ∈ range (extent h), (∑ l ∈ range 4, CN2 r l h k (jj ↑x.1.1) (jj ↑x.2.1) * ∑ a ∈ range (extent l), RZ 0 i k (↑x.1.1) (start l + a) * X (start l + a) (start h + c)) * RZ 0 i k (↑x.2.1) (start h + c)) / DEN * GA 0 r q (jj ↑x.1.1) (jj ↑x.2.1) ↑x.1.2 ↑x.2.2
  · simp only [Finset.sum_apply, env_T0 h, sum_comm (s := (univ : Finset Pl)), ← sum_mul (univ : Finset Pl)]
    --> ⊢ ∑ x_1 ∈ range 6, ∑ x_2 ∈ range 6, ∑ x_3 ∈ range 4, ∑ x_4 ∈ range 4, (∑ i, sandwich 0 r q x_4 x_3 x_1 x_2 (jj ↑x.1.1) (jj ↑x.2.1) ↑i ↑i ↑x.1.2 ↑x.2.2) * ∑ c ∈ range (extent x_3), (∑ a ∈ range (extent x_4), RZ 0 i x_1 (↑x.1.1) (start x_4 + a) * X (start x_4 + a) (start x_3 + c)) * RZ 0 i x_2 (↑x.2.1) (start x_3 + c) = …
    have key {l e k g : ℕ} (hl : l < 4) (he : e < 4) (hk : k < 6) (hg : g < 6) : ∑ s : Pl, sandwich 0 r q l e k g (jj x.1.1) (jj x.2.1) s s x.1.2 x.2.2 =
        eye k g * (CN2 r l e k (jj x.1.1) (jj x.2.1) * GA 0 r q (jj x.1.1) (jj x.2.1) x.1.2 x.2.2) / DEN := by
      rw [eq_div_iff h.ranks.1, mul_comm, ← h.pushing q hq r hr l hl e he k hk g hg _ j1 _ j2 _ x.1.2.2 _ x.2.2.2, sum_range]
      --> ⊢ DEN * … = DEN * ∑ i, quick 0 r q l e k g (jj ↑x.1.1) (jj ↑x.2.1) ↑i ↑i ↑x.1.2 ↑x.2.2
      simp only [quick_eq]
    rw [scongr fun k hk => scongr fun g hg => scongr fun e he => scongr fun l hl => by rw [key hl he hk hg], sum_div, sum_mul]
    refine scongr fun k hk => ?_
    --> k : ℕ;  hk : k < 6  ⊢ (long)
    rw [sum_eq_single_of_mem k (mem_range.2 hk) fun w _ hw => by simp [eye, hw.symm]]
    simp only [eye, if_true, mul_sum, sum_mul, sum_div]
    refine scongr fun _ _ => sum_comm.trans ?_
    --> x✝ : x✝¹ < 4  ⊢ (long)
    iterate 3 refine sum_congr rfl fun _ _ => ?_
    --> x✝⁶ : x✝⁷ < 4;  x✝⁴ : x✝⁵ ∈ range (extent x✝⁷);  x✝² : x✝³ ∈ range 4;  x✝ : x✝¹ ∈ range (extent x✝³)
    --> ⊢ 1 * (CN2 r x✝³ x✝⁷ k (jj ↑x.1.1) (jj ↑x.2.1) * …) / DEN * (RZ 0 i k (↑x.1.1) (start x✝³ + x✝¹) * X (start x✝³ + x✝¹) (start x✝⁷ + x✝⁵) * RZ 0 i k (↑x.2.1) (start x✝⁷ + x✝⁵)) = CN2 r x✝³ x✝⁷ k (jj ↑x.1.1) (jj ↑x.2.1) * (RZ 0 i k (↑x.1.1) (start x✝³ + x✝¹) * X (start x✝³ + x✝¹) (start x✝⁷ + x✝⁵)) * RZ 0 i k (↑x.2.1) (start x✝⁷ + x✝⁵) / DEN * GA 0 r q (jj ↑x.1.1) (jj ↑x.2.1) ↑x.1.2 ↑x.2.2
    ring
  --> ⊢ ((env 0 r q X ⬝ᵥ defv 1 i / TAU i) • defv 0 i) x = eye r 0 * env 0 0 0 X ⬝ᵥ defv 1 i / TAU i * DEF 0 i ↑x.1.1 ↑x.2.1 * GA 0 r q (jj ↑x.1.1) (jj ↑x.2.1) ↑x.1.2 ↑x.2.2
  · simp only [Pi.smul_apply, smul_eq_mul, defv, env_dot h, env, sum_div (range 4), sum_mul (range 4), mul_sum (range 4)]
    refine scongr fun l hl => scongr fun e he => ?_
    --> l : ℕ;  hl : l < 4;  e : ℕ;  he : e < 4
    --> ⊢ (DOT r q 0 0 l e * ∑ a ∈ range (extent l), ∑ c ∈ range (extent e), X (start l + a) (start e + c) * DEF 1 i (start l + a) (start e + c)) / TAU i * (DEF 0 i ↑x.1.1 ↑x.2.1 * GA 0 0 0 (jj ↑x.1.1) (jj ↑x.2.1) ↑x.1.2 ↑x.2.2) = eye r 0 * (DOT 0 0 0 0 l e * ∑ a ∈ range (extent l), ∑ c ∈ range (extent e), X (start l + a) (start e + c) * DEF 1 i (start l + a) (start e + c)) / TAU i * DEF 0 i ↑x.1.1 ↑x.2.1 * …
    have := h.scalar r hr q hq l hl e he _ j1 _ j2 _ x.1.2.2 _ x.2.2.2
    --> this : DOT r q 0 0 l e * GA 0 0 0 (jj ↑x.1.1) (jj ↑x.2.1) ↑x.1.2 ↑x.2.2 = eye r 0 * DOT 0 0 0 0 l e * GA 0 r q (jj ↑x.1.1) (jj ↑x.2.1) ↑x.1.2 ↑x.2.2
    generalize (∑ a ∈ range (extent l), _ : ℝ) = c
    --> c : ℝ
    --> ⊢ DOT r q 0 0 l e * c / TAU i * … = eye r 0 * (DOT 0 0 0 0 l e * c) / TAU i * DEF 0 i ↑x.1.1 ↑x.2.1 * …
    linear_combination c / TAU i * DEF 0 i x.1.1 x.2.1 * this
omit hi in
lemma push_eq (i w : ℕ) : PUSH1 i w = pushf (nx i) (rk w) (OPEN 0 i w) ∧ PUSH2 i w = pushf (nx (nx i)) (rk w) (PUSH1 i w) := by
  constructor <;> funext b d <;> [rw [PUSH1, LOST1]; rw [PUSH2, LOST2]]
  --> b d : ℕ  ⊢ (long)
  all_goals
    rw [pushf, defv, env_dot h]
    refine congrArg₂ _ (congrArg₂ _ (scongr fun k _ => scongr fun e he => ?_) rfl) rfl
    split_ifs with z
    · refine (sum_eq_zero fun c _ => mul_eq_zero_of_left (sum_eq_zero fun l hl => ?_) _).symm
      have := sum_eq_zero_iff.1 z l hl
      simp at this; simp [this]
    · exact scongr fun c hc => by simp only [HALF1, HALF2, skip_zero, h.blocks.2.1 e he c hc]
lemma RDM_eq (s t u v : Pl) : lv ⬝ᵥ Tm i s t *ᵥ Tm (nx i) u v *ᵥ fixv 1 (nx (nx i)) = RDM 0 i s t u v ∧
    lv ⬝ᵥ Tm i s t *ᵥ Em (nx i) 1 *ᵥ Em (nx (nx i)) 1 *ᵥ Tm i u v *ᵥ fixv 1 (nx i) = RDM 1 i s t u v := by
  rw [Tm_rv h hi, Tm_rv h (nx_lt i), open1 h one_lt_two, open1 h one_lt_two]
  --> ⊢ lv ⬝ᵥ Tm i s t *ᵥ ∑ w ∈ range 70, ∑ q ∈ range 9, TT 1 w q ↑u ↑v • env 1 (rk w) q (OPEN 1 (nx i) w) = RDM 0 i ↑s ↑t ↑u ↑v ∧ lv ⬝ᵥ Tm i s t *ᵥ Em (nx i) 1 *ᵥ Em (nx (nx i)) 1 *ᵥ ∑ w ∈ range 70, ∑ q ∈ range 9, TT 1 w q ↑u ↑v • env 1 (rk w) q (OPEN 1 i w) = RDM 1 i ↑s ↑t ↑u ↑v
  simp only [Matrix.dotProduct_mulVec]
  --> ⊢ lv ᵥ* Tm i s t ⬝ᵥ … = RDM 0 i ↑s ↑t ↑u ↑v ∧ lv ᵥ* Tm i s t ᵥ* Em (nx i) 1 ᵥ* Em (nx (nx i)) 1 ⬝ᵥ … = RDM 1 i ↑s ↑t ↑u ↑v
  rw [lv_Tm h hi, open1 h zero_lt_two]
  --> ⊢ (∑ w ∈ range 70, ∑ q ∈ range 9, TT 0 w q ↑s ↑t • env 0 (rk w) q (OPEN 0 i w)) ⬝ᵥ … = RDM 0 i ↑s ↑t ↑u ↑v ∧ (∑ w ∈ range 70, ∑ q ∈ range 9, TT 0 w q ↑s ↑t • env 0 (rk w) q (OPEN 0 i w)) ᵥ* Em (nx i) 1 ᵥ* Em (nx (nx i)) 1 ⬝ᵥ … = RDM 1 i ↑s ↑t ↑u ↑v
  simp only [Matrix.sum_vecMul, Matrix.smul_vecMul, sum_dotProduct, smul_dotProduct, smul_eq_mul, RDM]
  --> ⊢ ∑ x ∈ range 70, ∑ x_1 ∈ range 9, TT 0 x x_1 ↑s ↑t * env 0 (rk x) x_1 (OPEN 0 i x) ⬝ᵥ … = ∑ w ∈ range 70, ∑ q ∈ range 9, TT 0 w q ↑s ↑t * PH 0 i (↑u) (↑v) w q ∧ ∑ x ∈ range 70, ∑ x_1 ∈ range 9, TT 0 x x_1 ↑s ↑t * env 0 (rk x) x_1 (OPEN 0 i x) ᵥ* Em (nx i) 1 ᵥ* Em (nx (nx i)) 1 ⬝ᵥ … = ∑ w ∈ range 70, ∑ q ∈ range 9, TT 0 w q ↑s ↑t * PH 1 i (↑u) (↑v) w q
  constructor <;> refine scongr fun w hw => scongr fun q hq => congrArg _ ?_ <;>
    simp only [env_push h (h.ranks.2.2.2 w hw) hq, ← (push_eq h i w).1, ← (push_eq h i w).2, dotProduct_sum, dotProduct_smul, smul_eq_mul, env_dot h, PH, PW,
      skip_zero, if_true, one_ne_zero, if_false]
omit hi in
lemma env_pk {z : ℕ} (hz : z < 2) {X : ℕ → ℕ → ℝ} (hX : psd nm X) (s : ∀ a b, env z 0 0 X (a, b) = env z 0 0 X (b, a)) : PK fun a b => env z 0 0 X (a, b) := by
  have e (n : ℕ) : PK fun a b : Fin n => eye a b := ⟨Fin n, inferInstance, fun k a => if a = k then 1 else 0, fun a b => by simp [eye_fin]⟩
  have g (a b : Bd) := h.metric z hz _ (h.blocks.2.2 _ a.1.2) _ (h.blocks.2.2 _ b.1.2) _ a.2.2 _ b.2.2
  --> g : ∀ (a b : Bd), 0 ≤ met z (jj ↑a.1) ↑a.2 ∧ GA z 0 0 (jj ↑a.1) (jj ↑b.1) ↑a.2 ↑b.2 = eye (jj ↑a.1) (jj ↑b.1) * eye ↑a.2 ↑b.2 * met z (jj ↑a.1) ↑a.2
  refine (((PK.of_psd' hX).comp Prod.fst).mul ((((e 4).comp fun a : Bd => ⟨jj a.1, h.blocks.2.2 _ a.1.2⟩).mul ((e 7).comp Prod.snd)).mul
    (PK.one fun a : Bd => √(met z (jj a.1) a.2)))).congr fun a b => ?_
  --> a b : Fin nm × Fin 7
  --> ⊢ env z 0 0 X (a, b) = (X ↑a.1 ↑b.1 + X ↑b.1 ↑a.1) / 2 * (eye ↑⟨jj ↑a.1, ⋯⟩ ↑⟨jj ↑b.1, ⋯⟩ * eye ↑a.2 ↑b.2 * (√(met z (jj ↑a.1) ↑a.2) * √(met z (jj ↑b.1) ↑b.2)))
  have := s a b
  --> this : env z 0 0 X (a, b) = env z 0 0 X (b, a)
  simp only [env, (g _ _).2] at this ⊢
  --> this : X ↑a.1 ↑b.1 * (eye (jj ↑a.1) (jj ↑b.1) * eye ↑a.2 ↑b.2 * met z (jj ↑a.1) ↑a.2) = X ↑b.1 ↑a.1 * (eye (jj ↑b.1) (jj ↑a.1) * eye ↑b.2 ↑a.2 * met z (jj ↑b.1) ↑b.2)
  --> ⊢ X ↑a.1 ↑b.1 * (eye (jj ↑a.1) (jj ↑b.1) * eye ↑a.2 ↑b.2 * met z (jj ↑a.1) ↑a.2) = (X ↑a.1 ↑b.1 + X ↑b.1 ↑a.1) / 2 * (eye (jj ↑a.1) (jj ↑b.1) * eye ↑a.2 ↑b.2 * …)
  by_cases c : jj a.1 = jj b.1 ∧ a.2.val = b.2
  --> c : jj ↑a.1 = jj ↑b.1 ∧ ↑a.2 = ↑b.2
  · simp only [c, Real.mul_self_sqrt (g b b).1] at this ⊢; /-> this : X ↑a.1 ↑b.1 * (eye (jj ↑b.1) (jj ↑b.1) * eye ↑b.2 ↑b.2 * met z (jj ↑b.1) ↑b.2) = X ↑b.1 ↑a.1 * (eye (jj ↑b.1) (jj ↑b.1) * eye ↑b.2 ↑b.2 * met z (jj ↑b.1) ↑b.2)  ⊢ X ↑a.1 ↑b.1 * (eye (jj ↑b.1) (jj ↑b.1) * eye ↑b.2 ↑b.2 * met z (jj ↑b.1) ↑b.2) = (X ↑a.1 ↑b.1 + X ↑b.1 ↑a.1) / 2 * (eye (jj ↑b.1) (jj ↑b.1) * eye ↑b.2 ↑b.2 * met z (jj ↑b.1) ↑b.2) -/ linarith
  --> c : ¬(jj ↑a.1 = jj ↑b.1 ∧ ↑a.2 = ↑b.2)
  · rcases not_and_or.1 c with c | c <;> simp [eye, c]
omit hi in
lemma fixv_symm {z : ℕ} (hz : z < 2) (i a b) : fixv z i (a, b) = fixv z i (b, a) := by
  have g (a b : Bd) := (h.metric z hz _ (h.blocks.2.2 _ a.1.2) _ (h.blocks.2.2 _ b.1.2) _ a.2.2 _ b.2.2).2
  --> g : ∀ (a b : Bd), GA z 0 0 (jj ↑a.1) (jj ↑b.1) ↑a.2 ↑b.2 = eye (jj ↑a.1) (jj ↑b.1) * eye ↑a.2 ↑b.2 * met z (jj ↑a.1) ↑a.2
  simp only [fixv, env, g]
  --> ⊢ FIX z i ↑a.1 ↑b.1 * (eye (jj ↑a.1) (jj ↑b.1) * eye ↑a.2 ↑b.2 * met z (jj ↑a.1) ↑a.2) = FIX z i ↑b.1 ↑a.1 * (eye (jj ↑b.1) (jj ↑a.1) * eye ↑b.2 ↑a.2 * met z (jj ↑b.1) ↑b.2)
  exact congrArg₂ _ (by simp only [FIX, RA, eye_comm a.1, min_comm a.1.val, max_comm a.1.val]) (by simp only [eye]; /-> ⊢ ((if jj ↑a.1 = jj ↑b.1 then 1 else 0) * if ↑a.2 = ↑b.2 then 1 else 0) * met z (jj ↑a.1) ↑a.2 = ((if jj ↑b.1 = jj ↑a.1 then 1 else 0) * if ↑b.2 = ↑a.2 then 1 else 0) * met z (jj ↑b.1) ↑b.2 -/ grind)
lemma Tm_pk : PK fun x y : Pl × Bd × Bd => Tm i x.1 y.1 (x.2.1, y.2.1) (x.2.2, y.2.2) := by
  obtain ⟨t, d⟩ := h.reset i hi
  --> t : 0 < TAU i;  d : ∀ z < 2, psd nm fun a c => DEF z i a c
  have p {z : ℕ} (hz : z < 2) : PK fun a b => defv z i (a, b) := env_pk h hz (d z hz) fun a b => by
    --> z : ℕ;  hz : z < 2;  a b : Bd  ⊢ env z 0 0 (DEF z i) (a, b) = env z 0 0 (DEF z i) (b, a)
    change defv z i _ = defv z i _
    --> ⊢ defv z i (a, b) = defv z i (b, a)
    simp only [defv_eq h hz, Pi.sub_apply, Finset.sum_apply, fixv_symm h hz i a, Matrix.vecMul, dotProduct]
    --> ⊢ fixv z i (b, a) - ∑ c, ∑ x, fixv z (nx i) x * T0 z i (↑c) (↑c) x (a, b) = fixv z i (b, a) - ∑ c, ∑ x, fixv z (nx i) x * T0 z i (↑c) (↑c) x (b, a)
    refine congrArg _ (sum_congr rfl fun s _ => Fintype.sum_equiv (Equiv.prodComm _ _) _ _ ?_)
    --> s : Pl;  x✝ : s ∈ univ
    --> ⊢ ∀ (x : Bd × Bd), fixv z (nx i) x * T0 z i (↑s) (↑s) x (a, b) = fixv z (nx i) ((Equiv.prodComm Bd Bd) x) * T0 z i (↑s) (↑s) ((Equiv.prodComm Bd Bd) x) (b, a)
    rintro ⟨x, y⟩
    --> x y : Bd
    --> ⊢ fixv z (nx i) (x, y) * T0 z i ↑s ↑s (x, y) (a, b) = fixv z (nx i) ((Equiv.prodComm Bd Bd) (x, y)) * T0 z i (↑s) (↑s) ((Equiv.prodComm Bd Bd) (x, y)) (b, a)
    simp only [Equiv.prodComm_apply, Prod.swap_prod_mk, fixv_symm h hz _ x, T0, Matrix.of_apply]; /-> ⊢ fixv z (nx i) (y, x) * (Am z i x (↑s) a * Am z i y (↑s) b) = fixv z (nx i) (y, x) * (Am z i y (↑s) b * Am z i x (↑s) a) -/ ring
  refine ((PK.one fun x : Pl × Bd × Bd => Am 0 i x.2.1 x.1 x.2.2).add ((PK.one fun x : Pl × Bd × Bd => phi x.1 / √(PN * TAU i)).mul
    (((p one_lt_two).comp fun x : Pl × Bd × Bd => x.2.1).mul ((p zero_lt_two).comp fun x : Pl × Bd × Bd => x.2.2)))).congr fun x y => ?_
  --> x y : Pl × Bd × Bd
  --> ⊢ … = Am 0 i x.2.1 (↑x.1) x.2.2 * Am 0 i y.2.1 (↑y.1) y.2.2 + phi ↑x.1 / √(PN * TAU i) * (phi ↑y.1 / √(PN * TAU i)) * (defv 1 i (x.2.1, y.2.1) * defv 0 i (x.2.2, y.2.2))
  simp only [Tm, T0, Matrix.add_apply, Matrix.smul_apply, Matrix.vecMulVec_apply, smul_eq_mul, Matrix.of_apply, div_mul_div_comm,
    Real.mul_self_sqrt (mul_pos h.ranks.2.1 t).le, div_div]
end

abbrev Col := (Pl × Pl) × Pl
/-- The density matrix of a strip, with its left bond open. -/
def ladder : (n : ℕ) → (Fin n → Col) → (Fin n → Col) → Bd × Bd → ℝ
  | 0, _, _ => fixv 1 0
  | n+1, s, t => Tm 0 (s 0).1.1 (t 0).1.1 *ᵥ Tm 1 (s 0).1.2 (t 0).1.2 *ᵥ Tm 2 (s 0).2 (t 0).2 *ᵥ ladder n (Fin.tail s) (Fin.tail t)
def chain : ℕ → (ℕ → M16) → (ℕ → M16) → (ℕ → M16) → Bd × Bd → ℝ
  | 0, _, _, _ => fixv 1 0
  | n+1, B, M, T => Em 0 (B 0) *ᵥ Em 1 (M 0) *ᵥ Em 2 (T 0) *ᵥ chain n (fun x => B (x+1)) (fun x => M (x+1)) fun x => T (x+1)

lemma ladder_pk (h : Facts) (n : ℕ) : PK fun x y : (Fin n → Col) × Bd => ladder n x.1 y.1 (x.2, y.2) := by
  have step {X : Type} {i : ℕ} (hi : i < 3) (p : X → Pl) (v : X → X → Bd × Bd → ℝ) (hv : PK fun x y : X × Bd => v x.1 y.1 (x.2, y.2)) :
      PK fun x y : X × Bd => (Tm i (p x.1) (p y.1) *ᵥ v x.1 y.1) (x.2, y.2) :=
    (((Tm_pk h hi).comp fun x : (X × Bd) × Bd => (p x.1.1, x.1.2, x.2)).mul (hv.comp fun x : (X × Bd) × Bd => (x.1.1, x.2))).sum2.congr
      fun x y => Fintype.sum_prod_type _
  induction n with
  --> ⊢ PK fun x y => ladder 0 x.1 y.1 (x.2, y.2)
  | zero => exact (env_pk h one_lt_two h.density (fixv_symm h one_lt_two 0)).comp Prod.snd
  | succ n ih =>
    --> ih : PK fun x y => ladder n x.1 y.1 (x.2, y.2)  ⊢ PK fun x y => ladder (n + 1) x.1 y.1 (x.2, y.2)
    exact step (i := 0) (by omega) (fun s : Fin (n+1) → Col => (s 0).1.1) (fun s t => Tm 1 (s 0).1.2 (t 0).1.2 *ᵥ Tm 2 (s 0).2 (t 0).2 *ᵥ ladder n (Fin.tail s) (Fin.tail t))
      (step (i := 1) (by omega) (fun s : Fin (n+1) → Col => (s 0).1.2) (fun s t => Tm 2 (s 0).2 (t 0).2 *ᵥ ladder n (Fin.tail s) (Fin.tail t))
      (step (i := 2) (by omega) (fun s : Fin (n+1) → Col => (s 0).2) (fun s t => ladder n (Fin.tail s) (Fin.tail t))
        (ih.comp fun x : (Fin (n+1) → Col) × Bd => (Fin.tail x.1, x.2))))

lemma Em_vec (i O v) : Em i O *ᵥ v = ∑ s, ∑ t, O s t • Tm i s t *ᵥ v := by simp only [Em, Matrix.sum_mulVec, Matrix.smul_mulVec]
lemma ladder_sum (n : ℕ) (B M T : ℕ → M16) : ∑ s : Fin n → Col, ∑ t : Fin n → Col,
    (∏ x : Fin n, B x (s x).1.1 (t x).1.1 * M x (s x).1.2 (t x).1.2 * T x (s x).2 (t x).2) • ladder n s t = chain n B M T := by
  induction n generalizing B M T with
  --> ⊢ ∑ s, ∑ t, … • ladder 0 s t = chain 0 B M T
  | zero => simp [ladder, chain]
  | succ n ih =>
    --> ih : ∀ (B M T : ℕ → M16), ∑ s, ∑ t, (∏ x, B (↑x) (s x).1.1 (t x).1.1 * M (↑x) (s x).1.2 (t x).1.2 * T (↑x) (s x).2 (t x).2) • ladder n s t = chain n B M T
    --> ⊢ ∑ s, ∑ t, … • ladder (n + 1) s t = chain (n + 1) B M T
    have k (F : (Fin (n+1) → Col) → Bd × Bd → ℝ) : ∑ s, F s = ∑ s : Fin n → Col, ∑ a, F (Fin.cons a s) := by
      rw [← (Fin.consEquiv fun _ => Col).sum_comp, Fintype.sum_prod_type_right]; /-> ⊢ ∑ y, ∑ x, F ((Fin.consEquiv fun x => Col) (x, y)) = ∑ s, ∑ a, F (Fin.cons a s) -/ rfl
    have z {X Y : Type} [Fintype X] [Fintype Y] (F : X × Y → X × Y → Bd × Bd → ℝ) : ∑ s, ∑ t, F s t = ∑ a, ∑ b, ∑ c, ∑ d, F (a, c) (b, d) := by
      simp only [Fintype.sum_prod_type]; /-> ⊢ ∑ x, ∑ y, ∑ x_1, ∑ y_1, F (x, y) (x_1, y_1) = ∑ a, ∑ b, ∑ c, ∑ d, F (a, c) (b, d) -/ exact sum_congr rfl fun _ _ => sum_comm
    rw [chain, ← ih]
    --> ⊢ … = Em 0 (B 0) *ᵥ Em 1 (M 0) *ᵥ Em 2 (T 0) *ᵥ ∑ s, ∑ t, (∏ x, B (↑x + 1) (s x).1.1 (t x).1.1 * M (↑x + 1) (s x).1.2 (t x).1.2 * T (↑x + 1) (s x).2 (t x).2) • ladder n s t
    simp only [k, ladder, Fin.prod_univ_succ, Fin.cons_zero, Fin.cons_succ, Fin.tail_cons, Matrix.mulVec_sum, Matrix.mulVec_smul, Fin.val_zero, Fin.val_succ,
      sum_comm (s := (univ : Finset Col)) (t := (univ : Finset (Fin n → Col)))]
    refine sum_congr rfl fun s _ => sum_congr rfl fun t _ => ?_
    --> s : Fin n → Col;  x✝¹ : s ∈ univ;  t : Fin n → Col;  x✝ : t ∈ univ
    --> ⊢ ∑ x, ∑ x_1, (B 0 x.1.1 x_1.1.1 * M 0 x.1.2 x_1.1.2 * T 0 x.2 x_1.2 * ∏ x, …) • Tm 0 x.1.1 x_1.1.1 *ᵥ Tm 1 x.1.2 x_1.1.2 *ᵥ Tm 2 x.2 x_1.2 *ᵥ ladder n s t = (∏ x, B (↑x + 1) (s x).1.1 (t x).1.1 * M (↑x + 1) (s x).1.2 (t x).1.2 * T (↑x + 1) (s x).2 (t x).2) • Em 0 (B 0) *ᵥ Em 1 (M 0) *ᵥ Em 2 (T 0) *ᵥ ladder n s t
    rw [z, z, Em_vec, Em_vec, Em_vec]
    simp only [Matrix.mulVec_sum, Matrix.mulVec_smul, smul_sum]
    --> ⊢ ∑ x, ∑ x_1, ∑ x_2, ∑ x_3, ∑ x_4, ∑ x_5, (B 0 x x_1 * M 0 x_2 x_3 * T 0 x_4 x_5 * …) • Tm 0 x x_1 *ᵥ Tm 1 x_2 x_3 *ᵥ Tm 2 x_4 x_5 *ᵥ ladder n s t = ∑ x, ∑ x_1, ∑ x_2, ∑ x_3, ∑ x_4, ∑ x_5, … • B 0 x x_1 • M 0 x_2 x_3 • T 0 x_4 x_5 • Tm 0 x x_1 *ᵥ Tm 1 x_2 x_3 *ᵥ Tm 2 x_4 x_5 *ᵥ ladder n s t
    iterate 6 refine sum_congr rfl fun _ _ => ?_
    --> x✝¹¹ : Pl;  x✝¹⁰ : x✝¹¹ ∈ univ;  x✝⁹ : Pl;  x✝⁸ : x✝⁹ ∈ univ;  x✝⁷ : Pl;  x✝⁶ : x✝⁷ ∈ univ;  x✝⁵ : Pl
    --> x✝⁴ : x✝⁵ ∈ univ;  x✝³ : Pl;  x✝² : x✝³ ∈ univ;  x✝¹ : Pl;  x✝ : x✝¹ ∈ univ
    --> ⊢ (B 0 x✝¹¹ x✝⁹ * M 0 x✝⁷ x✝⁵ * T 0 x✝³ x✝¹ * …) • Tm 0 x✝¹¹ x✝⁹ *ᵥ Tm 1 x✝⁷ x✝⁵ *ᵥ Tm 2 x✝³ x✝¹ *ᵥ ladder n s t = … • B 0 x✝¹¹ x✝⁹ • M 0 x✝⁷ x✝⁵ • T 0 x✝³ x✝¹ • Tm 0 x✝¹¹ x✝⁹ *ᵥ Tm 1 x✝⁷ x✝⁵ *ᵥ Tm 2 x✝³ x✝¹ *ᵥ ladder n s t
    module

lemma Em_rvs (h : Facts) : Em 0 1 *ᵥ fixv 1 1 = fixv 1 0 ∧ Em 1 1 *ᵥ fixv 1 2 = fixv 1 1 ∧ Em 2 1 *ᵥ fixv 1 0 = fixv 1 2 :=
  ⟨Em_rv h (i := 0) (by omega), Em_rv h (i := 1) (by omega), Em_rv h (i := 2) (by omega)⟩
lemma lv_Ems (h : Facts) (v) : lv ⬝ᵥ Em 0 1 *ᵥ v = lv ⬝ᵥ v ∧ lv ⬝ᵥ Em 1 1 *ᵥ v = lv ⬝ᵥ v ∧ lv ⬝ᵥ Em 2 1 *ᵥ v = lv ⬝ᵥ v :=
  ⟨lv_Em h (by omega) v, lv_Em h (by omega) v, lv_Em h (by omega) v⟩
lemma chain_one (h : Facts) (n : ℕ) {B M T : ℕ → M16} (e : ∀ x, B x = 1 ∧ M x = 1 ∧ T x = 1) : chain n B M T = fixv 1 0 := by
  induction n generalizing B M T with
  --> ⊢ chain 0 B M T = fixv 1 0
  | zero => rfl
  --> ih : ∀ {B M T : ℕ → M16}, (∀ (x : ℕ), B x = 1 ∧ M x = 1 ∧ T x = 1) → chain n B M T = fixv 1 0
  --> ⊢ chain (n + 1) B M T = fixv 1 0
  | succ n ih => rw [chain, ih fun x => e _]; /-> ⊢ Em 0 (B 0) *ᵥ Em 1 (M 0) *ᵥ Em 2 (T 0) *ᵥ fixv 1 0 = fixv 1 0 -/ simp only [e, Em_rvs h]
def six (a b c d e f : M16) : ℝ := lv ⬝ᵥ Em 0 a *ᵥ Em 1 b *ᵥ Em 2 c *ᵥ Em 0 d *ᵥ Em 1 e *ᵥ Em 2 f *ᵥ fixv 1 0
lemma chain_two (h : Facts) (x n : ℕ) {B M T : ℕ → M16} (e : ∀ j, j ≠ x → j ≠ x + 1 → B j = 1 ∧ M j = 1 ∧ T j = 1) :
    lv ⬝ᵥ chain (n + 2 + x) B M T = six (B x) (M x) (T x) (B (x+1)) (M (x+1)) (T (x+1)) := by
  induction x generalizing B M T with
  --> e : ∀ (j : ℕ), j ≠ 0 → j ≠ 0 + 1 → B j = 1 ∧ M j = 1 ∧ T j = 1
  --> ⊢ lv ⬝ᵥ chain (n + 2 + 0) B M T = six (B 0) (M 0) (T 0) (B (0 + 1)) (M (0 + 1)) (T (0 + 1))
  | zero => rw [add_zero, chain, chain, chain_one h n fun x => e _ (by omega) (by omega), six]
  | succ x ih =>
    --> ih : ∀ {B M T : ℕ → M16}, (∀ (j : ℕ), j ≠ x → j ≠ x + 1 → B j = 1 ∧ M j = 1 ∧ T j = 1) → lv ⬝ᵥ chain (n + 2 + x) B M T = six (B x) (M x) (T x) (B (x + 1)) (M (x + 1)) (T (x + 1))
    --> e : ∀ (j : ℕ), j ≠ x + 1 → j ≠ x + 1 + 1 → B j = 1 ∧ M j = 1 ∧ T j = 1
    --> ⊢ lv ⬝ᵥ chain (n + 2 + (x + 1)) B M T = six (B (x + 1)) (M (x + 1)) (T (x + 1)) (B (x + 1 + 1)) (M (x + 1 + 1)) (T (x + 1 + 1))
    rw [← add_assoc, chain]; simp only [e 0 (by omega) (by omega), lv_Ems h]
    --> ⊢ (lv ⬝ᵥ chain (n + 2 + x) (fun x => B (x + 1)) (fun x => M (x + 1)) fun x => T (x + 1)) = …
    rw [ih fun j _ _ => e _ (by omega) (by omega)]

def bil (e i : ℕ) (A B : M16) : ℝ := ∑ s : Pl, ∑ t : Pl, A s t * ∑ u : Pl, ∑ v : Pl, B u v * RDM e i s t u v
lemma six_eq (h : Facts) (A B : M16) : six 1 1 1 1 1 1 = 1 ∧ six A B 1 1 1 1 = bil 0 0 A B ∧ six 1 A B 1 1 1 = bil 0 1 A B ∧ six 1 1 A B 1 1 = bil 0 2 A B ∧
    six A 1 1 B 1 1 = bil 1 0 A B ∧ six 1 A 1 1 B 1 = bil 1 1 A B ∧ six 1 1 A 1 1 B = bil 1 2 A B := by
  simp only [six, Em_rvs h, lv_Ems h]
  --> ⊢ lv ⬝ᵥ fixv 1 0 = 1 ∧ lv ⬝ᵥ Em 0 A *ᵥ Em 1 B *ᵥ fixv 1 2 = bil 0 0 A B ∧ lv ⬝ᵥ Em 1 A *ᵥ Em 2 B *ᵥ fixv 1 0 = bil 0 1 A B ∧ lv ⬝ᵥ Em 2 A *ᵥ Em 0 B *ᵥ fixv 1 1 = bil 0 2 A B ∧ lv ⬝ᵥ Em 0 A *ᵥ Em 1 1 *ᵥ Em 2 1 *ᵥ Em 0 B *ᵥ fixv 1 1 = bil 1 0 A B ∧ lv ⬝ᵥ Em 1 A *ᵥ Em 2 1 *ᵥ Em 0 1 *ᵥ Em 1 B *ᵥ fixv 1 2 = bil 1 1 A B ∧ lv ⬝ᵥ Em 2 A *ᵥ Em 0 1 *ᵥ Em 1 1 *ᵥ Em 2 B *ᵥ fixv 1 0 = bil 1 2 A B
  refine ⟨lv_rv h (by omega), ?_⟩
  --> ⊢ lv ⬝ᵥ Em 0 A *ᵥ Em 1 B *ᵥ fixv 1 2 = bil 0 0 A B ∧ lv ⬝ᵥ Em 1 A *ᵥ Em 2 B *ᵥ fixv 1 0 = bil 0 1 A B ∧ lv ⬝ᵥ Em 2 A *ᵥ Em 0 B *ᵥ fixv 1 1 = bil 0 2 A B ∧ lv ⬝ᵥ Em 0 A *ᵥ Em 1 1 *ᵥ Em 2 1 *ᵥ Em 0 B *ᵥ fixv 1 1 = bil 1 0 A B ∧ lv ⬝ᵥ Em 1 A *ᵥ Em 2 1 *ᵥ Em 0 1 *ᵥ Em 1 B *ᵥ fixv 1 2 = bil 1 1 A B ∧ lv ⬝ᵥ Em 2 A *ᵥ Em 0 1 *ᵥ Em 1 1 *ᵥ Em 2 B *ᵥ fixv 1 0 = bil 1 2 A B
  have r0 (i) (hi : i < 3) (s t u v : Pl) := (RDM_eq h hi s t u v).1.symm
  --> r0 : ∀ i < 3, ∀ (s t u v : Pl), RDM 0 i ↑s ↑t ↑u ↑v = lv ⬝ᵥ Tm i s t *ᵥ Tm (nx i) u v *ᵥ fixv 1 (nx (nx i))
  have r1 (i) (hi : i < 3) (s t u v : Pl) := (RDM_eq h hi s t u v).2.symm
  --> r1 : ∀ i < 3, ∀ (s t u v : Pl), RDM 1 i ↑s ↑t ↑u ↑v = lv ⬝ᵥ Tm i s t *ᵥ Em (nx i) 1 *ᵥ Em (nx (nx i)) 1 *ᵥ Tm i u v *ᵥ fixv 1 (nx i)
  simp only [Em_vec _ A]
  --> ⊢ lv ⬝ᵥ ∑ s, ∑ t, A s t • Tm 0 s t *ᵥ Em 1 B *ᵥ fixv 1 2 = bil 0 0 A B ∧ lv ⬝ᵥ ∑ s, ∑ t, A s t • Tm 1 s t *ᵥ Em 2 B *ᵥ fixv 1 0 = bil 0 1 A B ∧ lv ⬝ᵥ ∑ s, ∑ t, A s t • Tm 2 s t *ᵥ Em 0 B *ᵥ fixv 1 1 = bil 0 2 A B ∧ lv ⬝ᵥ ∑ s, ∑ t, A s t • Tm 0 s t *ᵥ … = bil 1 0 A B ∧ lv ⬝ᵥ ∑ s, ∑ t, A s t • Tm 1 s t *ᵥ … = bil 1 1 A B ∧ lv ⬝ᵥ ∑ s, ∑ t, A s t • Tm 2 s t *ᵥ … = bil 1 2 A B
  simp (disch := omega) only [Em_vec _ B, Matrix.mulVec_sum, Matrix.mulVec_smul, dotProduct_sum, dotProduct_smul, smul_eq_mul, bil, r0, r1, nx, Nat.reduceAdd,
    Nat.reduceMod, and_self]
lemma sum_single (s t : Pl) (f : Pl → Pl → ℝ) : ∑ u, ∑ v, Matrix.single s t (1 : ℝ) u v * f u v = f s t := by simp [Matrix.single_apply, ite_and]
lemma bil_one (i : ℕ) (s t : Pl) : bil 0 i (.single s t 1) 1 = ONE i s t := by simp only [bil, sum_single]; /-> ⊢ ∑ u, ∑ v, 1 u v * RDM 0 i ↑s ↑t ↑u ↑v = ONE i ↑s ↑t -/ simp [Matrix.one_apply, ONE, sum_range]

section
variable {n N : ℕ} [NeZero N]
abbrev Cell (n N : ℕ) := Fin n × ZMod N
abbrev MC := Matrix (Pl × Pl) (Pl × Pl) ℝ
def strips : (Cell n N → Col) ≃ (ZMod N → Fin n → Col) where
  toFun q y x := (((q (x, y - 1)).1.2, (q (x, y - 1)).2), (q (x, y)).1.1)
  invFun s c := (((s c.2 c.1).2, (s (c.2 + 1) c.1).1.1), (s (c.2 + 1) c.1).1.2)
  left_inv q := by simp
  right_inv s := by simp
/-- The density matrix before the gates. -/
def R0 (q p : Cell n N → Col) : ℝ := ∏ y, lv ⬝ᵥ ladder n (strips q y) (strips p y)
def Λ0 (F : Cell n N → MC) (M : Cell n N → M16) : ℝ := ∑ q : Cell n N → Col, ∑ p : Cell n N → Col, (∏ c, F c (q c).1 (p c).1) * ((∏ c, M c (q c).2 (p c).2) * R0 q p)
def kr (T B : M16) : MC := .of fun p q => T p.1 q.1 * B p.2 q.2
lemma kr_one : kr 1 1 = 1 := by ext p q; simp [kr, Matrix.one_apply, Prod.ext_iff]; /-> p q : Pl × Pl  ⊢ (if p.2 = q.2 then if p.1 = q.1 then 1 else 0 else 0) = if p.1 = q.1 ∧ p.2 = q.2 then 1 else 0 -/ grind

lemma Λ0_kr (T B M : ℕ → ZMod N → M16) : Λ0 (fun c : Cell n N => kr (T c.1 c.2) (B c.1 c.2)) (fun c => M c.1 c.2) =
    ∏ y, lv ⬝ᵥ chain n (fun x => B x (y - 1)) (fun x => M x (y - 1)) fun x => T x y := by
  simp only [← ladder_sum, dotProduct_sum, dotProduct_smul, smul_eq_mul, Fintype.prod_sum]
  --> ⊢ … = ∑ x, ∑ x_1, ∏ i, (∏ x_2, B (↑x_2) (i - 1) (x i x_2).1.1 (x_1 i x_2).1.1 * M (↑x_2) (i - 1) (x i x_2).1.2 (x_1 i x_2).1.2 * T (↑x_2) i (x i x_2).2 (x_1 i x_2).2) * lv ⬝ᵥ ladder n (x i) (x_1 i)
  refine Fintype.sum_equiv strips _ _ fun q => Fintype.sum_equiv strips _ _ fun p => ?_
  --> q p : Cell n N → Col
  --> ⊢ (∏ c, … c (q c).1 (p c).1) * ((∏ c, (fun c => M (↑c.1) c.2) c (q c).2 (p c).2) * R0 q p) = ∏ i, (∏ x, B (↑x) (i - 1) (strips q i x).1.1 (strips p i x).1.1 * M (↑x) (i - 1) (strips q i x).1.2 (strips p i x).1.2 * T (↑x) i (strips q i x).2 (strips p i x).2) * lv ⬝ᵥ ladder n (strips q i) (strips p i)
  rw [prod_mul_distrib, ← mul_assoc]
  --> ⊢ (… * ∏ c, …) * R0 q p = (∏ x, ∏ x_1, B (↑x_1) (x - 1) (strips q x x_1).1.1 (strips p x x_1).1.1 * M (↑x_1) (x - 1) (strips q x x_1).1.2 (strips p x x_1).1.2 * T (↑x_1) x (strips q x x_1).2 (strips p x x_1).2) * ∏ x, lv ⬝ᵥ ladder n (strips q x) (strips p x)
  refine congrArg₂ _ ?_ rfl
  --> ⊢ (∏ c, (fun c => kr (T (↑c.1) c.2) (B (↑c.1) c.2)) c (q c).1 (p c).1) * ∏ c, (fun c => M (↑c.1) c.2) c (q c).2 (p c).2 = ∏ x, ∏ x_1, B (↑x_1) (x - 1) (strips q x x_1).1.1 (strips p x x_1).1.1 * M (↑x_1) (x - 1) (strips q x x_1).1.2 (strips p x x_1).1.2 * T (↑x_1) x (strips q x x_1).2 (strips p x x_1).2
  simp only [Fintype.prod_prod_type_right, kr, Matrix.of_apply, prod_mul_distrib, strips, Equiv.coe_fn_mk]
  --> ⊢ ((∏ x, ∏ x_1, T (↑x_1) x (q (x_1, x)).1.1 (p (x_1, x)).1.1) * ∏ x, ∏ x_1, B (↑x_1) x (q (x_1, x)).1.2 (p (x_1, x)).1.2) * ∏ x, ∏ x_1, M (↑x_1) x (q (x_1, x)).2 (p (x_1, x)).2 = ((∏ x, ∏ x_1, B (↑x_1) (x - 1) (q (x_1, x - 1)).1.2 (p (x_1, x - 1)).1.2) * ∏ x, ∏ x_1, M (↑x_1) (x - 1) (q (x_1, x - 1)).2 (p (x_1, x - 1)).2) * ∏ x, ∏ x_1, T (↑x_1) x (q (x_1, x)).1.1 (p (x_1, x)).1.1
  rw [mul_assoc, mul_comm]
  --> ⊢ ((∏ x, …) * …) * … = ((∏ x, ∏ x_1, B (↑x_1) (x - 1) (q (x_1, x - 1)).1.2 (p (x_1, x - 1)).1.2) * ∏ x, ∏ x_1, M (↑x_1) (x - 1) (q (x_1, x - 1)).2 (p (x_1, x - 1)).2) * ∏ x, ∏ x_1, T (↑x_1) x (q (x_1, x)).1.1 (p (x_1, x)).1.1
  exact congrArg₂ _ (congrArg₂ _ (Fintype.prod_equiv (Equiv.addRight 1) _ _ (by simp)) (Fintype.prod_equiv (Equiv.addRight 1) _ _ (by simp))) rfl

lemma Λ0_expand (F : Cell n N → MC) (M) (c : Cell n N) (O : MC) : Λ0 (update F c O) M =
    ∑ α : Pl × Pl, ∑ β : Pl × Pl, O (α.1, β.1) (α.2, β.2) * Λ0 (update F c (kr (.single α.1 α.2 1) (.single β.1 β.2 1))) M := by
  have k (O : MC) (q p : Cell n N → Col) : ∏ d, update F c O d (q d).1 (p d).1 = O (q c).1 (p c).1 * ∏ d ∈ {c}ᶜ, F d (q d).1 (p d).1 := by
    rw [Fintype.prod_eq_mul_prod_compl c, update_self]
    --> ⊢ O (q c).1 (p c).1 * ∏ i ∈ {c}ᶜ, update F c O i (q i).1 (p i).1 = …
    exact congrArg _ (prod_congr rfl fun d hd => by rw [update_of_ne (by simpa using hd)])
  simp only [Λ0, k, mul_sum, sum_comm (s := (univ : Finset (Pl × Pl))) (t := (univ : Finset (Cell n N → Col)))]
  --> ⊢ ∑ x, ∑ x_1, (O (x c).1 (x_1 c).1 * ∏ d ∈ {c}ᶜ, F d (x d).1 (x_1 d).1) * ((∏ c, M c (x c).2 (x_1 c).2) * R0 x x_1) = ∑ x, ∑ y, ∑ x_1, ∑ x_2, O (x_1.1, x_2.1) (x_1.2, x_2.2) * ((kr (Matrix.single x_1.1 x_1.2 1) (Matrix.single x_2.1 x_2.2 1) (x c).1 (y c).1 * ∏ d ∈ {c}ᶜ, F d (x d).1 (y d).1) * ((∏ c, M c (x c).2 (y c).2) * R0 x y))
  refine sum_congr rfl fun q _ => sum_congr rfl fun p _ => ?_
  --> q : Cell n N → Col;  x✝¹ : q ∈ univ;  p : Cell n N → Col;  x✝ : p ∈ univ
  --> ⊢ (O (q c).1 (p c).1 * ∏ d ∈ {c}ᶜ, F d (q d).1 (p d).1) * ((∏ c, M c (q c).2 (p c).2) * R0 q p) = ∑ x, ∑ x_1, O (x.1, x_1.1) (x.2, x_1.2) * ((kr (Matrix.single x.1 x.2 1) (Matrix.single x_1.1 x_1.2 1) (q c).1 (p c).1 * ∏ d ∈ {c}ᶜ, F d (q d).1 (p d).1) * ((∏ c, M c (q c).2 (p c).2) * R0 q p))
  have s (α : Pl × Pl) (a b : Pl) : Matrix.single α.1 α.2 (1 : ℝ) a b = if α = (a, b) then 1 else 0 := by simp [Matrix.single_apply, Prod.ext_iff]
  simp [kr, s, mul_assoc]

lemma zne (hN : 3 ≤ N) : (1 : ZMod N) ≠ 0 ∧ (1 + 1 : ZMod N) ≠ 0 := by
  have k (a : ℕ) (h : 0 < a) (h' : a < 3) : (a : ZMod N) ≠ 0 := fun e => by have := Nat.le_of_dvd h ((ZMod.natCast_eq_zero_iff _ _).1 e); /-> a : ℕ;  h : 0 < a;  h' : a < 3;  e : ↑a = 0;  this : N ≤ a  ⊢ False -/ omega
  exact ⟨by simpa using k 1, by simpa [one_add_one_eq_two] using k 2⟩
lemma Λ0_three (h : Facts) (hN : 3 ≤ N) (x x' : Fin n) (hx : (x' : ℕ) = x + 1) (y : ZMod N) (t b m t' b' m' t'' b'' : M16) :
    Λ0 (update (update (update 1 (x, y + 1) (kr t'' b'')) (x', y) (kr t' b')) (x, y) (kr t b)) (update (update 1 (x', y) m') (x, y) m) =
      six 1 1 t 1 1 t' * (six b m t'' b' m' 1 * six b'' 1 1 1 1 1) := by
  obtain ⟨z1, z2⟩ := zne hN
  --> z1 : 1 ≠ 0;  z2 : 1 + 1 ≠ 0
  let F (a a' a'' : M16) (j : ℕ) (z : ZMod N) : M16 := if j = x ∧ z = y then a else if j = x + 1 ∧ z = y then a' else if j = x ∧ z = y + 1 then a'' else 1
  rw [show update (update (update (1 : Cell n N → MC) (x, y + 1) (kr t'' b'')) (x', y) (kr t' b')) (x, y) (kr t b) =
    fun c : Cell n N => kr (F t t' t'' c.1 c.2) (F b b' b'' c.1 c.2) by
      funext c; simp only [update_apply, F, Prod.ext_iff, Fin.ext_iff, hx]; /-> c : Cell n N  ⊢ (if ↑c.1 = ↑x ∧ c.2 = y then kr t b else if ↑c.1 = ↑x + 1 ∧ c.2 = y then kr t' b' else if ↑c.1 = ↑x ∧ c.2 = y + 1 then kr t'' b'' else 1 c) = kr (if ↑c.1 = ↑x ∧ c.2 = y then t else if ↑c.1 = ↑x + 1 ∧ c.2 = y then t' else if ↑c.1 = ↑x ∧ c.2 = y + 1 then t'' else 1) (if ↑c.1 = ↑x ∧ c.2 = y then b else if ↑c.1 = ↑x + 1 ∧ c.2 = y then b' else if ↑c.1 = ↑x ∧ c.2 = y + 1 then b'' else 1) -/ split_ifs <;> simp [kr_one],
    show update (update (1 : Cell n N → M16) (x', y) m') (x, y) m = fun c : Cell n N => F m m' 1 c.1 c.2 by
      funext c; simp only [update_apply, F, Prod.ext_iff, Fin.ext_iff, hx]; split_ifs <;> simp, Λ0_kr]
  --> ⊢ (∏ y, lv ⬝ᵥ chain n (fun x => F b b' b'' x (y - 1)) (fun x => F m m' 1 x (y - 1)) fun x => F t t' t'' x y) = …
  have c (z : ZMod N) := chain_two h x (n - 2 - x) (B := fun j => F b b' b'' j (z - 1)) (M := fun j => F m m' 1 j (z - 1)) (T := fun j => F t t' t'' j z)
    fun j a b => by simp [F, a, b]
  --> c : ∀ (z : ZMod N), (lv ⬝ᵥ chain (n - 2 - ↑x + 2 + ↑x) (fun j => F b b' b'' j (z - 1)) (fun j => F m m' 1 j (z - 1)) fun j => F t t' t'' j z) = six (F b b' b'' (↑x) (z - 1)) (F m m' 1 (↑x) (z - 1)) (F t t' t'' (↑x) z) (F b b' b'' (↑x + 1) (z - 1)) (F m m' 1 (↑x + 1) (z - 1)) (F t t' t'' (↑x + 1) z)
  rw [show n - 2 - x + 2 + x = n by have := x'.2; omega] at c
  --> c : ∀ (z : ZMod N), (lv ⬝ᵥ chain n (fun j => F b b' b'' j (z - 1)) (fun j => F m m' 1 j (z - 1)) fun j => F t t' t'' j z) = …
  have n1 : y + 1 ≠ y := by simpa using z1
  have n2 : y + 1 + 1 ≠ y := by simpa [add_assoc] using z2
  rw [← prod_subset (subset_univ {y, y + 1, y + 1 + 1}) fun z _ hz => by
    --> z : ZMod N;  x✝ : z ∈ univ;  hz : z ∉ {y, y + 1, y + 1 + 1}
    --> ⊢ (lv ⬝ᵥ chain n (fun x => F b b' b'' x (z - 1)) (fun x => F m m' 1 x (z - 1)) fun x => F t t' t'' x z) = 1
    simp only [mem_insert, mem_singleton, not_or] at hz
    --> hz : ¬z = y ∧ ¬z = y + 1 ∧ ¬z = y + 1 + 1
    rw [chain_one h n fun j => by simp [F, sub_eq_iff_eq_add, hz], lv_rv h (by omega)],
    prod_insert (by simp [n1.symm, n2.symm]), prod_pair (by simpa using z1), c, c, c]
  simp [F, z1, n2, n2.symm, sub_eq_iff_eq_add]

/-- The gate, with its reset. -/
def Gk (p q p' q' : Pl × Pl) : ℝ := gate p.1 p.2 q.1 q.2 * gate p'.1 p'.2 q'.1 q'.2 +
  (if p = 0 then 1 else 0) * (if p' = 0 then 1 else 0) * GD q.1 q.2 q'.1 q'.2
def back (O : MC) : MC := .of fun q q' => ∑ p, ∑ p', O p p' * Gk p q p' q'
lemma back_apply (O : MC) (q q') : back O q q' =
    ∑ p : Pl × Pl, gate p.1 p.2 q.1 q.2 * ∑ p' : Pl × Pl, O p p' * gate p'.1 p'.2 q'.1 q'.2 + O 0 0 * GD q.1 q.2 q'.1 q'.2 := by
  simp only [back, Matrix.of_apply, Gk, mul_add, sum_add_distrib, mul_sum]
  --> ⊢ ∑ x, ∑ x_1, O x x_1 * (gate ↑x.1 ↑x.2 ↑q.1 ↑q.2 * gate ↑x_1.1 ↑x_1.2 ↑q'.1 ↑q'.2) + ∑ x, ∑ x_1, O x x_1 * (((if x = 0 then 1 else 0) * if x_1 = 0 then 1 else 0) * GD ↑q.1 ↑q.2 ↑q'.1 ↑q'.2) = ∑ x, ∑ i, gate ↑x.1 ↑x.2 ↑q.1 ↑q.2 * (O x i * gate ↑i.1 ↑i.2 ↑q'.1 ↑q'.2) + O 0 0 * GD ↑q.1 ↑q.2 ↑q'.1 ↑q'.2
  exact congrArg₂ _ (sum_congr rfl fun _ _ => sum_congr rfl fun _ _ => by ring) (by simp)
lemma back_one : back 1 = 1 := by
  ext q q'
  --> q q' : Pl × Pl  ⊢ back 1 q q' = 1 q q'
  simp only [back_apply, Matrix.one_apply, ite_mul, one_mul, zero_mul, sum_ite_eq, mem_univ, if_true]
  --> ⊢ ∑ x, gate ↑x.1 ↑x.2 ↑q.1 ↑q.2 * gate ↑x.1 ↑x.2 ↑q'.1 ↑q'.2 + GD ↑q.1 ↑q.2 ↑q'.1 ↑q'.2 = if q = q' then 1 else 0
  simp only [GD, sum_range, Fintype.sum_prod_type, add_sub_cancel, eye_fin, Prod.ext_iff]; /-> ⊢ ((if q.1 = q'.1 then 1 else 0) * if q.2 = q'.2 then 1 else 0) = if q.1 = q'.1 ∧ q.2 = q'.2 then 1 else 0 -/ grind
def cop (w a b : ℕ) : MC := .of fun p q => CO w a b p.1 p.2 q.1 q.2
lemma back_cop (w a b : ℕ) (s t u v : Pl) : back (cop w a b) (s, u) (t, v) = GO w a b s t u v := by
  have k (p q : ℕ) : CU w a b t v p q = ∑ s ∈ range 16, ∑ u ∈ range 16, CO w a b p q s u * gate s u t v := by
    unfold CU
    --> ⊢ (∑ s ∈ range 16, if CZ w a b p q s = 0 then 0 else …) = ∑ s ∈ range 16, ∑ u ∈ range 16, CO w a b p q s u * gate s u ↑t ↑v
    refine scongr fun s _ => ite_eq_right_iff.2 fun e => (sum_eq_zero fun u hu => ?_).symm
    --> s : ℕ;  x✝ : s < 16;  e : CZ w a b p q s = 0;  u : ℕ;  hu : u ∈ range 16
    --> ⊢ CO w a b p q s u * gate s u ↑t ↑v = 0
    have := sum_eq_zero_iff.1 e u hu
    --> this : (if CO w a b p q s u = 0 then 0 else 1) = 0
    simp at this; /-> this : CO w a b p q s u = 0 -/ simp [this]
  simp only [back_apply, GO, k, sum_range, Fintype.sum_prod_type, cop, Matrix.of_apply]; /-> ⊢ ∑ x, ∑ x_1, gate ↑x ↑x_1 ↑s ↑u * ∑ x_2, ∑ x_3, CO w a b ↑x ↑x_1 ↑x_2 ↑x_3 * gate ↑x_2 ↑x_3 ↑t ↑v + CO w a b ↑0.1 ↑0.2 ↑0.1 ↑0.2 * GD ↑s ↑u ↑t ↑v = ∑ i, ∑ i_1, gate ↑i ↑i_1 ↑s ↑u * ∑ i_2, ∑ i_3, CO w a b ↑i ↑i_1 ↑i_2 ↑i_3 * gate ↑i_2 ↑i_3 ↑t ↑v + CO w a b 0 0 0 0 * GD ↑s ↑u ↑t ↑v -/ rfl
def mop (w a b : ℕ) : M16 := .of fun p q => MO w a b p q
def Λ1 (F : Cell n N → MC) (M : Cell n N → M16) : ℝ := Λ0 (back ∘ F) M

lemma Λ1_pos (h : Facts) : ∃ R : (Cell n N → Col) → _ → ℝ, PK R ∧
    ∀ (F : Cell n N → MC) M, Λ1 F M = ∑ p : Cell n N → Col, ∑ p' : Cell n N → Col, (∏ c, F c (p c).1 (p' c).1 * M c (p c).2 (p' c).2) * R p p' := by
  have r : PK (R0 (n := n) (N := N)) := PK.prod _ fun y => by
    --> y : ZMod N  ⊢ PK fun x y_1 => lv ⬝ᵥ ladder n (strips x y) (strips y_1 y)
    have e : PK fun a b : Bd => lv (a, b) := env_pk h zero_lt_two (fun x => sum_nonneg fun i _ => sum_nonneg fun j _ => by
      --> x : ℕ → ℝ;  i : ℕ;  x✝¹ : i ∈ range nm;  j : ℕ;  x✝ : j ∈ range nm  ⊢ 0 ≤ x i * eye i j * x j
      unfold eye; split_ifs with e <;> simp [e, mul_self_nonneg]) (by have := fixv_symm h zero_lt_two 0; /-> this : ∀ (a b : Bd), fixv 0 0 (a, b) = fixv 0 0 (b, a)  ⊢ ∀ (a b : Bd), env 0 0 0 eye (a, b) = env 0 0 0 eye (b, a) -/ rwa [fixv_zero] at this)
    exact (((e.comp Prod.snd).mul (ladder_pk h n)).sum2.comp fun q : Cell n N → Col => strips q y).congr fun _ _ => Fintype.sum_prod_type _
  have d : PK fun q q' : Pl × Pl => GD q.1 q.2 q'.1 q'.2 :=
    ((PK.of_psd h.gate fun a b => by simp only [GD, eye_comm (a / 16), eye_comm (a % 16), mul_comm (gate _ _ (a / 16) _)]).comp
      fun q : Pl × Pl => (⟨16 * q.1 + q.2, by omega⟩ : Fin 256)).congr fun q q' => by
        --> q q' : Pl × Pl
        --> ⊢ GD ↑q.1 ↑q.2 ↑q'.1 ↑q'.2 = GD (↑⟨16 * ↑q.1 + ↑q.2, ⋯⟩ / 16) (↑⟨16 * ↑q.1 + ↑q.2, ⋯⟩ % 16) (↑⟨16 * ↑q'.1 + ↑q'.2, ⋯⟩ / 16) (↑⟨16 * ↑q'.1 + ↑q'.2, ⋯⟩ % 16)
        have k (q : Pl × Pl) : (16 * q.1.val + q.2) / 16 = q.1 ∧ (16 * q.1.val + q.2) % 16 = q.2 := by omega
        simp only [k]
  have g0 : PK fun x y : (Pl × Pl) × Pl × Pl => Gk x.1 x.2 y.1 y.2 :=
    (PK.one fun x : (Pl × Pl) × Pl × Pl => gate x.1.1 x.1.2 x.2.1 x.2.2).add ((PK.one fun x : (Pl × Pl) × Pl × Pl => if x.1 = 0 then 1 else 0).mul (d.comp Prod.snd))
  obtain ⟨G, g, hG⟩ : ∃ G : Col × Col → Col × Col → ℝ, PK G ∧ ∀ (O : MC) (M : M16) (q q' : Col),
      back O q.1 q'.1 * M q.2 q'.2 = ∑ p : Col, ∑ p' : Col, O p.1 p'.1 * M p.2 p'.2 * G (p, q) (p', q') := by
    refine ⟨_, (g0.comp fun x : Col × Col => (x.1.1, x.2.1)).mul (PK.one fun x : Col × Col => if x.1.2 = x.2.2 then 1 else 0), fun O M q q' => ?_⟩
    --> O : MC;  M : M16;  q q' : Col
    --> ⊢ back O q.1 q'.1 * M q.2 q'.2 = ∑ p, ∑ p', O p.1 p'.1 * M p.2 p'.2 * (Gk ((p, q).1.1, (p, q).2.1).1 ((p, q).1.1, (p, q).2.1).2 ((p', q').1.1, (p', q').2.1).1 ((p', q').1.1, (p', q').2.1).2 * ((if (p, q).1.2 = (p, q).2.2 then 1 else 0) * if (p', q').1.2 = (p', q').2.2 then 1 else 0))
    simp only [Fintype.sum_prod_type (α₁ := Pl × Pl), mul_ite, mul_one, mul_zero, sum_ite_eq', mem_univ, if_true, sum_ite_irrel, sum_const_zero, back, Matrix.of_apply, sum_mul]
    --> ⊢ ∑ x, ∑ i, O x i * Gk x q.1 i q'.1 * M q.2 q'.2 = ∑ x, ∑ x_1, O x x_1 * M q.2 q'.2 * Gk x q.1 x_1 q'.1
    exact sum_congr rfl fun _ _ => sum_congr rfl fun _ _ => by ring
  refine ⟨_, ((PK.prod univ fun c : Cell n N => g.comp fun x : (Cell n N → Col) × (Cell n N → Col) => (x.1 c, x.2 c)).mul (r.comp Prod.snd)).sum2, fun F M => ?_⟩
  --> F : Cell n N → MC;  M : Cell n N → M16
  --> ⊢ Λ1 F M = ∑ p, ∑ p', … * ∑ z, ∑ w, (∏ z_1, G ((p, z).1 z_1, (p, z).2 z_1) ((p', w).1 z_1, (p', w).2 z_1)) * R0 (p, z).2 (p', w).2
  simp only [Λ1, Λ0, comp_apply, ← mul_assoc, ← prod_mul_distrib, hG]
  --> ⊢ ∑ x, ∑ x_1, (∏ x_2, ∑ p, ∑ p', F x_2 p.1 p'.1 * M x_2 p.2 p'.2 * G (p, x x_2) (p', x_1 x_2)) * R0 x x_1 = ∑ x, ∑ x_1, (∏ c, F c (x c).1 (x_1 c).1 * M c (x c).2 (x_1 c).2) * ∑ x_2, ∑ x_3, (∏ x_4, G (x x_4, x_2 x_4) (x_1 x_4, x_3 x_4)) * R0 x_2 x_3
  simp only [Fintype.prod_sum, sum_mul, mul_sum, prod_mul_distrib, mul_assoc]
  --> ⊢ ∑ x, ∑ x_1, ∑ x_2, ∑ x_3, (∏ x, F x (x_2 x).1 (x_3 x).1) * ((∏ x, M x (x_2 x).2 (x_3 x).2) * ((∏ x_4, G (x_2 x_4, x x_4) (x_3 x_4, x_1 x_4)) * R0 x x_1)) = ∑ x, ∑ x_1, ∑ x_2, ∑ x_3, (∏ x_4, F x_4 (x x_4).1 (x_1 x_4).1) * ((∏ x_4, M x_4 (x x_4).2 (x_1 x_4).2) * (… * R0 x_2 x_3))
  have k {X : Type} (s : Finset X) (f : X → X → X → X → ℝ) : ∑ a ∈ s, ∑ b ∈ s, ∑ c ∈ s, ∑ d ∈ s, f a b c d = ∑ c ∈ s, ∑ d ∈ s, ∑ a ∈ s, ∑ b ∈ s, f a b c d := by
    simpa only [sum_product] using sum_comm (s := s ×ˢ s) (t := s ×ˢ s) (f := fun x y => f x.1 x.2 y.1 y.2)
  exact k _ _

lemma back_ones : back ∘ (1 : Cell n N → MC) = 1 := funext fun _ => back_one
lemma upd_one {X : Type} [One X] (c : Cell n N) : update (1 : Cell n N → X) c 1 = 1 := update_eq_self c 1
lemma eye_bits (n a b : ℕ) (ha : a < 2 ^ n) (hb : b < 2 ^ n) : ∏ k ∈ range n, eye (a / 2 ^ k % 2) (b / 2 ^ k % 2) = eye a b := by
  induction n generalizing a b with
  --> ha : a < 2 ^ 0;  hb : b < 2 ^ 0  ⊢ ∏ k ∈ range 0, eye (a / 2 ^ k % 2) (b / 2 ^ k % 2) = eye a b
  | zero => rw [eye, if_pos (by omega)]; /-> ⊢ ∏ k ∈ range 0, eye (a / 2 ^ k % 2) (b / 2 ^ k % 2) = 1 -/ rfl
  | succ n ih =>
    --> ih : ∀ (a b : ℕ), a < 2 ^ n → b < 2 ^ n → ∏ k ∈ range n, eye (a / 2 ^ k % 2) (b / 2 ^ k % 2) = eye a b
    --> ha : a < 2 ^ (n + 1);  hb : b < 2 ^ (n + 1)
    --> ⊢ ∏ k ∈ range (n + 1), eye (a / 2 ^ k % 2) (b / 2 ^ k % 2) = eye a b
    simp only [prod_range_succ', pow_succ', ← Nat.div_div_eq_div_mul]
    --> ⊢ (∏ x ∈ range n, eye (a / 2 / 2 ^ x % 2) (b / 2 / 2 ^ x % 2)) * eye (a / 2 ^ 0 % 2) (b / 2 ^ 0 % 2) = eye a b
    rw [ih _ _ (by omega) (by omega)]; simp only [eye, pow_zero, Nat.div_one]; /-> ⊢ ((if a / 2 = b / 2 then 1 else 0) * if a % 2 = b % 2 then 1 else 0) = if a = b then 1 else 0 -/ split_ifs <;> first | omega | simp
lemma bits8 (p q : Pl × Pl) : ∏ k ∈ range 8, eye (spinbit p.1 p.2 k) (spinbit q.1 q.2 k) = (1 : MC) p q :=
  by
  simp only [spinbit]; rw [eye_bits 8 _ _ (by omega) (by omega), eye, Matrix.one_apply]; simp only [Prod.ext_iff, Fin.ext_iff]; /-> ⊢ (if ↑p.1 + 16 * ↑p.2 = ↑q.1 + 16 * ↑q.2 then 1 else 0) = if ↑p.1 = ↑q.1 ∧ ↑p.2 = ↑q.2 then 1 else 0 -/ split_ifs <;> first | omega | rfl
lemma bits4 (p q : Pl) : ∏ k ∈ range 4, eye (spinbit p 0 k) (spinbit q 0 k) = (1 : M16) p q :=
  by
  simp only [spinbit]; rw [eye_bits 4 _ _ (by omega) (by omega), eye, Matrix.one_apply]; /-> ⊢ (if ↑p + 16 * 0 = ↑q + 16 * 0 then 1 else 0) = if p = q then 1 else 0 -/ simp [Fin.ext_iff]
lemma cop_one {k : ℕ} (a : 8 ≤ k) (b : k < 12) (s t) : cop k s t = 1 := by
  ext p q; rw [← bits8]; simp only [cop, CO, Matrix.of_apply, spin1, spin2, if_pos b]
  --> p q : Pl × Pl
  --> ⊢ (∏ x ∈ range 8, if x = k then eye (spinbit (↑p.1) (↑p.2) x) s * eye (spinbit (↑q.1) (↑q.2) x) t else if x = 12 then eye (spinbit (↑p.1) (↑p.2) x) t * eye (spinbit (↑q.1) (↑q.2) x) s else eye (spinbit (↑p.1) (↑p.2) x) (spinbit (↑q.1) (↑q.2) x)) = ∏ k ∈ range 8, eye (spinbit (↑p.1) (↑p.2) k) (spinbit (↑q.1) (↑q.2) k)
  exact pcongr fun j hj => by rw [if_neg (by omega), if_neg (by omega)]
lemma mop_one {k : ℕ} (a : k < 8) (s t) : mop k s t = 1 := by
  ext p q; rw [← bits4]; simp only [mop, MO, Matrix.of_apply, spin1, spin2, if_pos (show k < 12 by omega)]
  --> p q : Pl
  --> ⊢ (∏ x ∈ range 4, if 8 + x = k then eye (spinbit (↑p) 0 x) s * eye (spinbit (↑q) 0 x) t else if 8 + x = 12 then eye (spinbit (↑p) 0 x) t * eye (spinbit (↑q) 0 x) s else eye (spinbit (↑p) 0 x) (spinbit (↑q) 0 x)) = ∏ k ∈ range 4, eye (spinbit (↑p) 0 k) (spinbit (↑q) 0 k)
  exact pcongr fun j hj => by rw [if_neg (by omega), if_neg (by omega)]
section
variable (h : Facts) (hN : 3 ≤ N) (x x' : Fin n) (hx : (x' : ℕ) = x + 1) (y : ZMod N)
include h hN hx y
lemma Λ1_one : Λ1 (1 : Cell n N → MC) 1 = 1 := by
  simpa only [Λ1, back_ones, kr_one, upd_one, (six_eq h 1 1).1, mul_one] using Λ0_three h hN x x' hx y 1 1 1 1 1 1 1 1
lemma Λ1_inside (w a b : ℕ) : Λ1 (update 1 (x, y) (cop w a b)) (update 1 (x, y) (mop w a b)) = inside w a b := by
  have k (t b m : M16) := Λ0_three h hN x x' hx y t b m 1 1 1 1 1
  --> k : ∀ (t b m : M16), Λ0 (update (update (update 1 (x, y + 1) (kr 1 1)) (x', y) (kr 1 1)) (x, y) (kr t b)) (update (update 1 (x', y) 1) (x, y) m) = six 1 1 t 1 1 1 * (six b m 1 1 1 1 * six 1 1 1 1 1 1)
  simp only [kr_one, upd_one, (six_eq h 1 1).1, mul_one] at k
  --> k : ∀ (t b m : M16), Λ0 (update 1 (x, y) (kr t b)) (update 1 (x, y) m) = six 1 1 t 1 1 1 * six b m 1 1 1 1
  rw [Λ1, comp_update, back_ones, Λ0_expand]
  --> ⊢ ∑ α, ∑ β, back (cop w a b) (α.1, β.1) (α.2, β.2) * Λ0 (update 1 (x, y) (kr (Matrix.single α.1 α.2 1) (Matrix.single β.1 β.2 1))) (update 1 (x, y) (mop w a b)) = inside w a b
  simp only [k, (six_eq h _ _).2.1, (six_eq h _ _).2.2.2.1, bil_one, back_cop]
  --> ⊢ ∑ x, ∑ x_1, GO w a b ↑x.1 ↑x.2 ↑x_1.1 ↑x_1.2 * (ONE 2 ↑x.1 ↑x.2 * bil 0 0 (Matrix.single x_1.1 x_1.2 1) (mop w a b)) = inside w a b
  simp only [bil, sum_single, mop, Matrix.of_apply, inside, sum_range, Fintype.sum_prod_type]
lemma Λ1_above {k l : ℕ} (k1 : 8 ≤ k) (k2 : k < 12) (hl : l < 8) (a b : ℕ) : Λ1 (update (update 1 (x, y + 1) (cop l b a)) (x, y) (cop k a b))
    (update (update 1 (x, y + 1) (mop l b a)) (x, y) (mop k a b)) = above k l a b := by
  have e (m t b : M16) := Λ0_three h hN x x' hx y 1 1 m 1 1 1 t b
  --> e : ∀ (m t b : M16), Λ0 (update (update (update 1 (x, y + 1) (kr t b)) (x', y) (kr 1 1)) (x, y) (kr 1 1)) (update (update 1 (x', y) 1) (x, y) m) = six 1 1 1 1 1 1 * (six 1 m t 1 1 1 * six b 1 1 1 1 1)
  have n1 : (x, y + 1) ≠ (x', y) := by simp [Fin.ext_iff, hx]
  have n2 : (x, y + 1) ≠ (x, y) := by simp [(zne hN).1]
  simp only [kr_one, update_comm n1, update_comm n2, upd_one] at e
  --> e : ∀ (m t b : M16), Λ0 (update 1 (x, y + 1) (kr t b)) (update 1 (x, y) m) = …
  rw [cop_one k1 k2, mop_one hl, upd_one, update_comm n2, upd_one, Λ1, comp_update, back_ones, Λ0_expand]
  --> ⊢ ∑ α, ∑ β, back (cop l b a) (α.1, β.1) (α.2, β.2) * Λ0 (update 1 (x, y + 1) (kr (Matrix.single α.1 α.2 1) (Matrix.single β.1 β.2 1))) (update 1 (x, y) (mop k a b)) = above k l a b
  simp only [e, (six_eq h 1 1).1, one_mul]
  --> ⊢ ∑ x, ∑ x_1, back (cop l b a) (x.1, x_1.1) (x.2, x_1.2) * (six 1 (mop k a b) (Matrix.single x.1 x.2 1) 1 1 1 * six (Matrix.single x_1.1 x_1.2 1) 1 1 1 1 1) = above k l a b
  simp only [(six_eq h _ _).2.1, (six_eq h _ _).2.2.1, bil_one, back_cop]
  --> ⊢ ∑ x, ∑ x_1, GO l b a ↑x.1 ↑x.2 ↑x_1.1 ↑x_1.2 * (bil 0 1 (mop k a b) (Matrix.single x.1 x.2 1) * ONE 0 ↑x_1.1 ↑x_1.2) = above k l a b
  simp only [bil, sum_single, mop, Matrix.of_apply, above, sum_range, Fintype.sum_prod_type]
lemma Λ1_beside {k l : ℕ} (hk : k < 12) (hl : l < 12) (kl : k / 8 = l / 8) (a b : ℕ) : Λ1 (update (update 1 (x', y) (cop l b a)) (x, y) (cop k a b))
    (update (update 1 (x', y) (mop l b a)) (x, y) (mop k a b)) = beside k l a b := by
  rw [beside]; simp only [skip_zero]; split_ifs with k8
  --> k8 : k < 8
  --> ⊢ … = ∑ x ∈ range 16, ∑ x_1 ∈ range 16, ∑ x_2 ∈ range 16, ∑ x_3 ∈ range 16, (∑ x_4 ∈ range 16, ∑ x_5 ∈ range 16, GO k a b x x_1 x_4 x_5 * RDM 1 0 x_4 x_5 x_2 x_3) * ∑ p ∈ range 16, ∑ q ∈ range 16, GO l b a p q x_2 x_3 * RDM 1 2 x x_1 p q
  · have e (t b t' b' : M16) := Λ0_three h hN x x' hx y t b 1 t' b' 1 1 1
    --> e : ∀ (t b t' b' : M16), Λ0 (update (update (update 1 (x, y + 1) (kr 1 1)) (x', y) (kr t' b')) (x, y) (kr t b)) (update (update 1 (x', y) 1) (x, y) 1) = six 1 1 t 1 1 t' * (six b 1 1 b' 1 1 * six 1 1 1 1 1 1)
    have ne : (x', y) ≠ (x, y) := by simp [Fin.ext_iff, hx]
    simp only [kr_one, upd_one, (six_eq h 1 1).1, mul_one, update_comm ne] at e
    --> e : ∀ (t b t' b' : M16), Λ0 (update (update 1 (x, y) (kr t b)) (x', y) (kr t' b')) 1 = six 1 1 t 1 1 t' * six b 1 1 b' 1 1
    rw [mop_one k8, mop_one (by omega), upd_one, upd_one, Λ1, comp_update, comp_update, back_ones, Λ0_expand]
    --> ⊢ ∑ α, ∑ β, back (cop k a b) (α.1, β.1) (α.2, β.2) * Λ0 (update (update 1 (x', y) (back (cop l b a))) (x, y) (kr (Matrix.single α.1 α.2 1) (Matrix.single β.1 β.2 1))) 1 = …
    simp only [update_comm ne, Λ0_expand _ _ _ (back _), e, (six_eq h _ _).2.2.2.2.1, (six_eq h _ _).2.2.2.2.2.2, bil, sum_single, back_cop]
    --> ⊢ ∑ x, ∑ x_1, GO k a b ↑x.1 ↑x.2 ↑x_1.1 ↑x_1.2 * ∑ x_2, ∑ x_3, GO l b a ↑x_2.1 ↑x_2.2 ↑x_3.1 ↑x_3.2 * (RDM 1 2 ↑x.1 ↑x.2 ↑x_2.1 ↑x_2.2 * RDM 1 0 ↑x_1.1 ↑x_1.2 ↑x_3.1 ↑x_3.2) = …
    have r {X : Type} (s t u v : Finset X) (A B C D : X → X → ℝ) : ∑ α ∈ s, ∑ β ∈ t, A α β * ∑ γ ∈ u, ∑ δ ∈ v, B γ δ * (C α γ * D β δ) =
        ∑ α ∈ s, ∑ δ ∈ v, (∑ β ∈ t, A α β * D β δ) * ∑ γ ∈ u, B γ δ * C α γ := by
      simp only [sum_mul_sum]; simp only [mul_sum, sum_comm (t := v)]
      --> ⊢ ∑ y ∈ v, ∑ x ∈ s, ∑ x_1 ∈ t, ∑ i ∈ u, A x x_1 * (B i y * (C x i * D x_1 y)) = ∑ y ∈ v, ∑ x ∈ s, ∑ i ∈ t, ∑ j ∈ u, A x i * D i y * (B j y * C x j)
      iterate 4 refine sum_congr rfl fun _ _ => ?_
      --> x✝⁷ : X;  x✝⁶ : x✝⁷ ∈ v;  x✝⁵ : X;  x✝⁴ : x✝⁵ ∈ s;  x✝³ : X;  x✝² : x✝³ ∈ t;  x✝¹ : X;  x✝ : x✝¹ ∈ u
      --> ⊢ A x✝⁵ x✝³ * (B x✝¹ x✝⁷ * (C x✝⁵ x✝¹ * D x✝³ x✝⁷)) = A x✝⁵ x✝³ * D x✝³ x✝⁷ * (B x✝¹ x✝⁷ * C x✝⁵ x✝¹)
      ring
    rw [r]; /-> ⊢ ∑ α, ∑ δ, (∑ β, GO k a b ↑α.1 ↑α.2 ↑β.1 ↑β.2 * RDM 1 0 ↑β.1 ↑β.2 ↑δ.1 ↑δ.2) * ∑ γ, GO l b a ↑γ.1 ↑γ.2 ↑δ.1 ↑δ.2 * RDM 1 2 ↑α.1 ↑α.2 ↑γ.1 ↑γ.2 = … -/ simp only [sum_range, Fintype.sum_prod_type]
  --> k8 : ¬k < 8
  --> ⊢ … = ∑ s ∈ range 16, ∑ t ∈ range 16, MO k a b s t * ∑ u ∈ range 16, ∑ v ∈ range 16, MO l b a u v * RDM 1 1 s t u v
  · have e (m m' : M16) := Λ0_three h hN x x' hx y 1 1 m 1 1 m' 1 1
    --> e : ∀ (m m' : M16), Λ0 (update (update (update 1 (x, y + 1) (kr 1 1)) (x', y) (kr 1 1)) (x, y) (kr 1 1)) (update (update 1 (x', y) m') (x, y) m) = six 1 1 1 1 1 1 * (six 1 m 1 1 m' 1 * six 1 1 1 1 1 1)
    simp only [kr_one, upd_one, (six_eq h 1 1).1, mul_one, one_mul] at e
    --> e : ∀ (m m' : M16), Λ0 1 (update (update 1 (x', y) m') (x, y) m) = six 1 m 1 1 m' 1
    rw [cop_one (by omega) hk, cop_one (by omega) hl, upd_one, upd_one, Λ1, back_ones, e, (six_eq h _ _).2.2.2.2.2.1]
    --> ⊢ bil 1 1 (mop k a b) (mop l b a) = …
    simp only [bil, mop, Matrix.of_apply, sum_range]
end
end

end SS
end

/-! ## The energy of the trial state -/
noncomputable section
namespace SS
open Finset Function Numerics
open scoped Matrix

section
variable {Λ : Type} [Fintype Λ] [DecidableEq Λ]
def units (p q : Prop) [Decidable p] [Decidable q] (a b s t : ℕ) : ℝ := if p then eye s a * eye t b else if q then eye s b * eye t a else eye s t
def pop (f : Λ → ℕ → ℕ → ℝ) : Operator Λ := .of fun s t => ((∏ z, f z (s z) (t z) : ℝ) : ℂ)
lemma pop_one : pop (fun _ : Λ => eye) = 1 := by
  ext s t; simp only [pop, Matrix.of_apply, eye_fin, Fintype.prod_boole, Matrix.one_apply, funext_iff]; /-> s t : Λ → Fin 2  ⊢ ↑(if ∀ (i : Λ), s i = t i then 1 else 0) = if ∀ (i : Λ), s i = t i then 1 else 0 -/ split_ifs <;> simp
lemma pop_units {x y : Λ} (h : x ≠ y) (a b : Fin 2) (ψ) (s) :
    (pop (fun z => units (z = x) (z = y) a b) *ᵥ ψ) s = if s x = a ∧ s y = b then ψ (update (update s x b) y a) else 0 := by
  have k (t : Λ → Fin 2) : ∏ z, units (z = x) (z = y) a b (s z) (t z) = if t = update (update s x b) y a ∧ s x = a ∧ s y = b then 1 else 0 := by
    rw [prod_congr rfl (g := fun z => if t z = update (update s x b) y a z ∧ (z = x → s z = a) ∧ (z = y → s z = b) then 1 else 0) fun z _ => by
      --> z : Λ;  x✝ : z ∈ univ
      --> ⊢ … = if t z = update (update s x b) y a z ∧ (z = x → s z = a) ∧ (z = y → s z = b) then 1 else 0
      simp only [units, eye_fin, update_apply]; grind, Fintype.prod_boole]
    --> ⊢ (if ∀ (i : Λ), t i = update (update s x b) y a i ∧ (i = x → s i = a) ∧ (i = y → s i = b) then 1 else 0) = …
    simp [funext_iff, forall_and]
  simp only [Matrix.mulVec, dotProduct, pop, Matrix.of_apply, k]
  --> ⊢ ∑ x_1, ↑(if x_1 = update (update s x b) y a ∧ s x = a ∧ s y = b then 1 else 0) * ψ x_1 = …
  rw [Fintype.sum_eq_single (update (update s x b) y a) fun t ht => by simp [ht]]
  --> ⊢ ↑(if update (update s x b) y a = update (update s x b) y a ∧ s x = a ∧ s y = b then 1 else 0) * ψ (update (update s x b) y a) = …
  simp only [true_and]; /-> ⊢ ↑(if s x = a ∧ s y = b then 1 else 0) * ψ (update (update s x b) y a) = … -/ split_ifs <;> simp
lemma exchange_pop {x y : Λ} (h : x ≠ y) :
    exchange x y = (1 / 2 : ℝ) • ∑ a : Fin 2, ∑ b : Fin 2, pop (fun z => units (z = x) (z = y) a b) - (1 / 4 : ℝ) • 1 := ext_vec fun ψ s => by
  --> ⊢ (exchange x y *ᵥ ψ) s = ((((1 / 2) • ∑ a, ∑ b, pop fun z => units (z = x) (z = y) ↑a ↑b) - (1 / 4) • 1) *ᵥ ψ) s
  simp only [exchange, Matrix.sum_mulVec, Finset.sum_apply, ← Matrix.mulVec_mulVec, spin_apply, update_of_ne h.symm, Matrix.sub_mulVec, Matrix.smul_mulVec,
    Pi.sub_apply, Pi.smul_apply, pop_units h, Matrix.one_mulVec]
  --> ⊢ ∑ x_1, ∑ x_2, spinMatrix x_1 (s x) x_2 * ∑ x_3, spinMatrix x_1 (s y) x_3 * ψ (update (update s x x_2) y x_3) = ((1 / 2) • ∑ x_1, ∑ x_2, if s x = x_1 ∧ s y = x_2 then ψ (update (update s x x_2) y x_1) else 0) - (1 / 4) • ψ s
  rw [show ψ s = ψ (update (update s x (s x)) y (s y)) by simp]
  --> ⊢ … = … - (1 / 4) • ψ (update (update s x (s x)) y (s y))
  generalize s x = a, s y = b
  --> a b : Fin 2
  --> ⊢ ∑ x_1, ∑ x_2, spinMatrix x_1 a x_2 * ∑ x_3, spinMatrix x_1 b x_3 * ψ (update (update s x x_2) y x_3) = ((1 / 2) • ∑ x_1, ∑ x_2, if a = x_1 ∧ b = x_2 then ψ (update (update s x x_2) y x_1) else 0) - (1 / 4) • ψ (update (update s x a) y b)
  simp only [Fin.sum_univ_two, Fin.sum_univ_three]
  fin_cases a <;> fin_cases b <;> simp [spinMatrix] <;> ring_nf <;> simp <;> ring
lemma exchange_le (x y : Λ) (ψ) : meanL ψ (exchange x y) ≤ meanL ψ 1 := by
  have a (m) (x : Λ) : star (spin m x) = spin m x := by
    have k (a b) : star (spinMatrix m a b) = spinMatrix m b a := by fin_cases m <;> fin_cases a <;> fin_cases b <;> simp [spinMatrix]
    ext s t; /-> s t : Λ → Fin 2  ⊢ star (spin m x) s t = spin m x s t -/ simp only [spin, Matrix.star_apply, Matrix.of_apply, apply_ite star, k, star_zero, eq_comm (a := t _)]
  have b (m) (x : Λ) : spin m x * spin m x = (1 / 4 : ℝ) • 1 := ext_vec fun ψ s => by
    --> m : Fin 3;  s : Λ → Fin 2  ⊢ ((spin m x * spin m x) *ᵥ ψ) s = (((1 / 4) • 1) *ᵥ ψ) s
    simp only [← Matrix.mulVec_mulVec, spin_apply, update_self, update_idem, Matrix.smul_mulVec, Pi.smul_apply, Matrix.one_mulVec]
    --> ⊢ ∑ x_1, spinMatrix m (s x) x_1 * ∑ x_2, spinMatrix m x_1 x_2 * ψ (update s x x_2) = (1 / 4) • ψ s
    rw [show ψ s = ψ (update s x (s x)) by simp]
    --> ⊢ … = (1 / 4) • ψ (update s x (s x))
    generalize s x = a
    --> a : Fin 2
    --> ⊢ ∑ x_1, spinMatrix m a x_1 * ∑ x_2, spinMatrix m x_1 x_2 * ψ (update s x x_2) = (1 / 4) • ψ (update s x a)
    fin_cases m <;> fin_cases a <;> simp [spinMatrix] <;> ring_nf <;> simp <;> ring
  have c (m) := meanL_pos ψ (spin m x - spin m y)
  --> c : ∀ (m : Fin 3), 0 ≤ (meanL ψ) (star (spin m x - spin m y) * (spin m x - spin m y))
  have d := sum_nonneg fun m (_ : m ∈ univ) => c m
  --> d : 0 ≤ ∑ i, (meanL ψ) (star (spin i x - spin i y) * (spin i x - spin i y))
  have e := meanL_pos ψ 1
  --> e : 0 ≤ (meanL ψ) (star 1 * 1)
  simp only [star_sub, a, mul_sub, sub_mul, b, map_sub, sum_sub_distrib, map_smul, smul_eq_mul, sum_const, card_univ, Fintype.card_fin, star_one, mul_one, nsmul_eq_mul] at d e
  --> d : 0 ≤ ↑3 * (1 / 4 * (meanL ψ) 1) - ∑ x_1, (meanL ψ) (spin x_1 y * spin x_1 x) - (∑ x_1, (meanL ψ) (spin x_1 x * spin x_1 y) - ↑3 * (1 / 4 * (meanL ψ) 1))
  --> e : 0 ≤ (meanL ψ) 1
  rw [← map_sum, ← map_sum, ← exchange, ← exchange, exchange_comm y] at d
  --> d : 0 ≤ ↑3 * (1 / 4 * (meanL ψ) 1) - (meanL ψ) (exchange x y) - ((meanL ψ) (exchange x y) - ↑3 * (1 / 4 * (meanL ψ) 1))
  push_cast at d; /-> d : 0 ≤ 3 * (1 / 4 * (meanL ψ) 1) - (meanL ψ) (exchange x y) - ((meanL ψ) (exchange x y) - 3 * (1 / 4 * (meanL ψ) 1)) -/ linarith
lemma scale_state {H : Operator Λ} {E : ℝ} (h : ∀ ψ, IsState ψ → E ≤ mean H ψ) (ψ) : E * meanL ψ 1 ≤ meanL ψ H := by
  have one (ψ : (Λ → Fin 2) → ℂ) : meanL ψ 1 = ∑ s, ‖ψ s‖ ^ 2 := by rw [meanL_eq]; simp [dotProduct, Complex.sq_norm, Complex.normSq_apply]
  have sc (c : ℝ) (M) : meanL (c • ψ) M = c * c * meanL ψ M := by simp [meanL_eq, Matrix.mulVec_smul, mul_assoc]
  by_cases z : ψ = 0
  --> z : ψ = 0
  · simp [z, meanL_eq]
  --> z : ¬ψ = 0
  obtain ⟨s, hs⟩ := Function.ne_iff.1 z
  --> s : Λ → Fin 2;  hs : ψ s ≠ 0 s
  have p : 0 < meanL ψ 1 := by rw [one]; /-> ⊢ 0 < ∑ s, ‖ψ s‖ ^ 2 -/ exact sum_pos' (fun _ _ => sq_nonneg _) ⟨s, mem_univ _, pow_pos (norm_pos_iff.2 hs) 2⟩
  have q := Real.mul_self_sqrt (inv_pos.2 p).le
  --> q : √((meanL ψ) 1)⁻¹ * √((meanL ψ) 1)⁻¹ = ((meanL ψ) 1)⁻¹
  have : E ≤ meanL _ H := h (√(meanL ψ 1)⁻¹ • ψ) (by rw [IsState, ← one, sc, q, inv_mul_cancel₀ p.ne'])
  --> this : E ≤ (meanL (√((meanL ψ) 1)⁻¹ • ψ)) H
  rwa [sc, q, le_inv_mul_iff₀ p, mul_comm] at this
end

def bitsOf (p : Col) (k : Fin 12) : Fin 2 := ⟨if k.val < 8 then spinbit p.1.1 p.1.2 k else spinbit p.2 0 (k - 8), by split_ifs <;> exact Nat.mod_lt _ (by omega)⟩
lemma prod_bits (f : ℕ → ℕ → ℕ → ℝ) (p q : Col) : ∏ k : Fin 12, f k (bitsOf p k) (bitsOf q k) =
    (∏ k ∈ range 8, f k (spinbit p.1.1 p.1.2 k) (spinbit q.1.1 q.1.2 k)) * ∏ k ∈ range 4, f (8 + k) (spinbit p.2 0 k) (spinbit q.2 0 k) := by
  simp [Fin.prod_univ_succ, prod_range_succ, bitsOf, mul_assoc]
lemma bitsOf_bij : Bijective bitsOf := by
  refine (Fintype.bijective_iff_injective_and_card _).2 ⟨fun p q e => ?_, by simp⟩
  --> p q : Col;  e : bitsOf p = bitsOf q  ⊢ p = q
  have := prod_bits (fun _ => eye) p q
  --> this : ∏ k, eye ↑(bitsOf p k) ↑(bitsOf q k) = (∏ k ∈ range 8, eye (spinbit (↑p.1.1) (↑p.1.2) k) (spinbit (↑q.1.1) (↑q.1.2) k)) * ∏ k ∈ range 4, eye (spinbit (↑p.2) 0 k) (spinbit (↑q.2) 0 k)
  rw [bits8, bits4, e] at this
  --> this : ∏ k, eye ↑(bitsOf q k) ↑(bitsOf q k) = 1 p.1 q.1 * 1 p.2 q.2
  simp only [eye, if_true, prod_const_one, Matrix.one_apply] at this
  --> this : 1 = (if p.1 = q.1 then 1 else 0) * if p.2 = q.2 then 1 else 0
  rw [Prod.ext_iff]; /-> ⊢ p.1 = q.1 ∧ p.2 = q.2 -/ split_ifs at this with a b <;> first | exact ⟨a, b⟩ | simp at this

section
variable {N : ℕ} [NeZero N]
def spot (N x y k : ℕ) : Site (3 * N) := ((2 * x + k % 2 : ℕ), (6 * y + k / 2 : ℕ) + 1)
lemma spot_bij : Bijective fun c : Cell (3 * N) N × Fin 12 => spot N c.1.1 c.1.2.val c.2 := by
  refine (Fintype.bijective_iff_injective_and_card _).2 ⟨?_, by simp; /-> ⊢ 3 * N * N * 12 = 2 * (3 * N) * (2 * (3 * N)) -/ ring⟩
  --> ⊢ Injective fun c => spot N (↑c.1.1) c.1.2.val ↑c.2
  rintro ⟨⟨x, y⟩, k⟩ ⟨⟨x', y'⟩, k'⟩ e
  --> k : Fin 12;  x : Fin (3 * N);  y : ZMod N;  k' : Fin 12;  x' : Fin (3 * N);  y' : ZMod N
  --> e : (fun c => spot N (↑c.1.1) c.1.2.val ↑c.2) ((x, y), k) = (fun c => spot N (↑c.1.1) c.1.2.val ↑c.2) ((x', y'), k')
  --> ⊢ ((x, y), k) = ((x', y'), k')
  have := y.val_lt; have := y'.val_lt
  --> this✝ : y.val < N;  this : y'.val < N
  simp only [spot, Prod.mk.injEq, add_left_inj, ZMod.natCast_eq_natCast_iff] at e ⊢
  --> e : 2 * ↑x + ↑k % 2 ≡ 2 * ↑x' + ↑k' % 2 [MOD 2 * (3 * N)] ∧ 6 * y.val + ↑k / 2 ≡ 6 * y'.val + ↑k' / 2 [MOD 2 * (3 * N)]
  --> ⊢ (x = x' ∧ y = y') ∧ k = k'
  have a := e.1.eq_of_lt_of_lt (by omega) (by omega)
  --> a : 2 * ↑x + ↑k % 2 = 2 * ↑x' + ↑k' % 2
  have b := e.2.eq_of_lt_of_lt (by omega) (by omega)
  --> b : 6 * y.val + ↑k / 2 = 6 * y'.val + ↑k' / 2
  exact ⟨⟨by omega, ZMod.val_injective _ (by omega)⟩, by omega⟩

set_option maxHeartbeats 1000000 in
lemma correlations (h : Facts) (hN : 3 ≤ N) {J E : ℝ} (hE : ∀ ψ, IsState ψ → E ≤ mean (hamiltonian (3 * N) J) ψ) :
    ∃ f : Site (3 * N) → Site (3 * N) → ℝ, E ≤ energy J f ∧ (∀ x y, f x y ≤ 1) ∧ ∀ x y, x + 1 < 3 * N → y + 1 < N →
      (∀ w, 12 ≤ w → w < 30 → f (spot N x y (spin1 w)) (spot N x y (spin2 w)) = EI w) ∧ ∀ k < 12, ∀ l < 12,
        (8 ≤ k → l < 8 → f (spot N x y k) (spot N x (y + 1) l) = EV k l) ∧ (k / 8 = l / 8 → f (spot N x y k) (spot N (x + 1) y l) = EH k l) ∧
        (k / 8 = l / 8 → f (spot N (x + 1) y l) (spot N x y k) = EH k l) := by
  obtain ⟨R, ⟨ι, _, v, hv⟩, hR⟩ := Λ1_pos (n := 3 * N) (N := N) h
  --> R : (Cell (3 * N) N → Col) → (Cell (3 * N) N → Col) → ℝ
  --> hR : ∀ (F : Cell (3 * N) N → MC) (M : Cell (3 * N) N → M16), Λ1 F M = ∑ p, ∑ p', (∏ c, F c (p c).1 (p' c).1 * M c (p c).2 (p' c).2) * R p p'
  --> ι : Type;  w✝ : Fintype ι;  v : ι → (Cell (3 * N) N → Col) → ℝ
  --> hv : ∀ (x y : Cell (3 * N) N → Col), R x y = ∑ k, v k x * v k y
  let e := Equiv.ofBijective _ (spot_bij (N := N))
  let cfg : (Cell (3 * N) N → Col) ≃ (Site (3 * N) → Fin 2) :=
    ((Equiv.piCongrRight fun _ => Equiv.ofBijective _ bitsOf_bij).trans (Equiv.curry _ _ _).symm).trans (e.arrowCongr (Equiv.refl _))
  have hc (p c) : cfg p (e c) = bitsOf (p c.1) c.2 := by
    change bitsOf (p (e.symm (e c)).1) (e.symm (e c)).2 = _
    --> ⊢ bitsOf (p (e.symm (e c)).1) (e.symm (e c)).2 = bitsOf (p c.1) c.2
    rw [e.symm_apply_apply]
  have he (x y k : ℕ) (hx : x < 3 * N) (hy : y < N) (hk : k < 12) : spot N x y k = e ((⟨x, hx⟩, y), ⟨k, hk⟩) := by
    simp only [e, Equiv.ofBijective_apply, ZMod.val_cast_of_lt hy]
  clear_value cfg e
  let ψ (k : ι) (s : Site (3 * N) → Fin 2) : ℂ := v k (cfg.symm s)
  have key (f : Site (3 * N) → ℕ → ℕ → ℝ) (g : Cell (3 * N) N → ℕ → ℕ → ℕ → ℝ) (hg : ∀ c k, f (e (c, k)) = g c k) : ∑ k, meanL (ψ k) (pop f) =
      Λ1 (fun c => .of fun p q => ∏ k ∈ range 8, g c k (spinbit p.1 p.2 k) (spinbit q.1 q.2 k))
        fun c => .of fun p q => ∏ k ∈ range 4, g c (8 + k) (spinbit p 0 k) (spinbit q 0 k) := by
    simp only [hR, hv, meanL_eq, dotProduct, Matrix.mulVec, mul_sum, Complex.re_sum, sum_comm (s := (univ : Finset ι))]
    --> ⊢ ∑ x, ∑ y, ∑ x_1, (star (ψ x_1) x * (pop f x y * ψ x_1 y)).re = ∑ x, ∑ x_1, ∑ i, (∏ c, Matrix.of (fun p q => …) (x c).1 (x_1 c).1 * Matrix.of (fun p q => …) (x c).2 (x_1 c).2) * (v i x * v i x_1)
    symm
    --> ⊢ … = ∑ x, ∑ y, ∑ x_1, (star (ψ x_1) x * (pop f x y * ψ x_1 y)).re
    refine Fintype.sum_equiv cfg _ _ fun p => ?_
    --> p : Cell (3 * N) N → Col
    --> ⊢ ∑ x, ∑ i, (∏ c, Matrix.of … (p c).1 (x c).1 * Matrix.of … (p c).2 (x c).2) * (v i p * v i x) = ∑ y, ∑ x, (star (ψ x) (cfg p) * (pop f (cfg p) y * ψ x y)).re
    refine Fintype.sum_equiv cfg _ _ fun q => ?_
    --> q : Cell (3 * N) N → Col
    --> ⊢ ∑ i, (∏ c, Matrix.of … (p c).1 (q c).1 * Matrix.of … (p c).2 (q c).2) * (v i p * v i q) = ∑ x, (star (ψ x) (cfg p) * (pop f (cfg p) (cfg q) * ψ x (cfg q))).re
    refine sum_congr rfl fun k _ => ?_
    --> k : ι;  x✝ : k ∈ univ
    --> ⊢ … * (v k p * v k q) = (star (ψ k) (cfg p) * (pop f (cfg p) (cfg q) * ψ k (cfg q))).re
    simp only [pop, Matrix.of_apply, ψ, Pi.star_apply, cfg.symm_apply_apply, Complex.star_def, Complex.conj_ofReal, ← Complex.ofReal_mul, Complex.ofReal_re]
    --> ⊢ (∏ c, (∏ k ∈ range 8, g c k (spinbit (↑(p c).1.1) (↑(p c).1.2) k) (spinbit (↑(q c).1.1) (↑(q c).1.2) k)) * ∏ k ∈ range 4, g c (8 + k) (spinbit (↑(p c).2) 0 k) (spinbit (↑(q c).2) 0 k)) * (v k p * v k q) = v k p * ((∏ z, f z ↑(cfg p z) ↑(cfg q z)) * v k q)
    rw [← e.prod_comp, Fintype.prod_prod_type (α₂ := Fin 12), mul_left_comm]
    --> ⊢ v k p * (… * v k q) = v k p * ((∏ x, ∏ y, f (e (x, y)) ↑(cfg p (e (x, y))) ↑(cfg q (e (x, y)))) * v k q)
    simp only [hc, hg, fun c => prod_bits (g c)]
  have one : ∑ k, meanL (ψ k) 1 = 1 := by
    rw [← pop_one, key _ (fun _ _ => eye) fun _ _ => rfl]
    --> ⊢ (Λ1 (fun c => Matrix.of fun p q => ∏ k ∈ range 8, eye (spinbit (↑p.1) (↑p.2) k) (spinbit (↑q.1) (↑q.2) k)) fun c => Matrix.of fun p q => ∏ k ∈ range 4, eye (spinbit (↑p) 0 k) (spinbit (↑q) 0 k)) = 1
    simp only [bits8, bits4]
    --> ⊢ (Λ1 (fun c => Matrix.of fun p q => 1 p q) fun c => Matrix.of fun p q => 1 p q) = 1
    exact Λ1_one h hN (n := 3 * N) ⟨0, by omega⟩ ⟨1, by omega⟩ rfl 0
  clear_value ψ
  let f (x y : Site (3 * N)) := ∑ k, meanL (ψ k) (exchange x y)
  have hf (c d : Cell (3 * N) N) (k l : Fin 12) (ne : (c, k) ≠ (d, l)) : f (e (c, k)) (e (d, l)) = (∑ a ∈ range 2, ∑ b ∈ range 2, Λ1
      (fun z => .of fun p q => ∏ j ∈ range 8, units (z = c ∧ j = k) (z = d ∧ j = l) a b (spinbit p.1 p.2 j) (spinbit q.1 q.2 j))
      fun z => .of fun p q => ∏ j ∈ range 4, units (z = c ∧ 8 + j = k) (z = d ∧ 8 + j = l) a b (spinbit p 0 j) (spinbit q 0 j)) / 2 - 1 / 4 := by
    have key (a b : ℕ) := key (fun z => units (z = e (c, k)) (z = e (d, l)) a b) (fun z j => units (z = c ∧ j = k) (z = d ∧ j = l) a b)
      fun z j => by funext s t; /-> a b : ℕ;  z : Cell (3 * N) N;  j : Fin 12;  s t : ℕ  ⊢ units (e (z, j) = e (c, k)) (e (z, j) = e (d, l)) a b s t = units (z = c ∧ ↑j = ↑k) (z = d ∧ ↑j = ↑l) a b s t -/ simp only [units, e.injective.eq_iff, Prod.mk.injEq, Fin.val_inj]
    --> key : ∀ (a b : ℕ), ∑ k_1, (meanL (ψ k_1)) (pop fun z => units (z = e (c, k)) (z = e (d, l)) a b) = Λ1 (fun c_1 => Matrix.of fun p q => ∏ k_1 ∈ range 8, units (c_1 = c ∧ k_1 = ↑k) (c_1 = d ∧ k_1 = ↑l) a b (spinbit (↑p.1) (↑p.2) k_1) (spinbit (↑q.1) (↑q.2) k_1)) fun c_1 => Matrix.of fun p q => ∏ k_1 ∈ range 4, units (c_1 = c ∧ 8 + k_1 = ↑k) (c_1 = d ∧ 8 + k_1 = ↑l) a b (spinbit (↑p) 0 k_1) (spinbit (↑q) 0 k_1)
    simp only [f, exchange_pop (e.injective.ne ne), map_sub, map_smul, map_sum, sum_sub_distrib, smul_eq_mul, ← mul_sum, one,
      sum_comm (s := (univ : Finset ι)), key, sum_range]
    ring
  refine ⟨f, ?_, fun x y => one ▸ sum_le_sum fun k _ => exchange_le x y _, fun x y hx hy => ?_⟩
  --> ⊢ E ≤ energy J f
  · have := sum_le_sum fun k (_ : k ∈ univ) => (scale_state hE (ψ k)).trans_eq (mean_ham J (ψ k))
    --> this : ∑ i, E * (meanL (ψ i)) 1 ≤ ∑ i, energy J fun x y => (meanL (ψ i)) (exchange x y)
    rw [← mul_sum, one, mul_one] at this
    --> this : E ≤ ∑ i, energy J fun x y => (meanL (ψ i)) (exchange x y)
    simpa only [energy, sum_add_distrib, ← mul_sum, sumH, sumV, sumA, sumB, sum_comm (s := (univ : Finset ι)), sum_ite_irrel, sum_const_zero, f] using this
  --> x y : ℕ;  hx : x + 1 < 3 * N;  hy : y + 1 < N
  have two (c d : Cell (3 * N) N) (ne : c ≠ d) (k l : Fin 12) : f (e (c, k)) (e (d, l)) =
      (∑ a ∈ range 2, ∑ b ∈ range 2, Λ1 (update (update 1 d (cop l b a)) c (cop k a b)) (update (update 1 d (mop l b a)) c (mop k a b))) / 2 - 1 / 4 := by
    rw [hf c d k l (by simp [ne])]
    --> ⊢ (∑ a ∈ range 2, ∑ b ∈ range 2, Λ1 (fun z => Matrix.of fun p q => ∏ j ∈ range 8, units (z = c ∧ j = ↑k) (z = d ∧ j = ↑l) a b (spinbit (↑p.1) (↑p.2) j) (spinbit (↑q.1) (↑q.2) j)) fun z => Matrix.of fun p q => ∏ j ∈ range 4, units (z = c ∧ 8 + j = ↑k) (z = d ∧ 8 + j = ↑l) a b (spinbit (↑p) 0 j) (spinbit (↑q) 0 j)) / 2 - 1 / 4 = …
    refine congrArg (· / (2 : ℝ) - 1 / 4) (scongr fun a _ => scongr fun b _ => congrArg₂ _ (funext fun z => ?_) (funext fun z => ?_))
    --> a : ℕ;  x✝¹ : a < 2;  b : ℕ;  x✝ : b < 2;  z : Cell (3 * N) N
    --> ⊢ (Matrix.of …) = update (update 1 d (cop (↑l) b a)) c (cop (↑k) a b) z
    all_goals
      ext p q
      by_cases zc : z = c
      · rw [zc, update_self]; simp only [cop, CO, mop, MO, Matrix.of_apply]
        exact pcongr fun j hj => by simp only [units, ne, spin1, spin2, k.2, if_true, true_and, false_and, if_false]; split_ifs <;> first | omega | rfl
      by_cases zd : z = d
      · rw [update_of_ne zc, zd, update_self]; simp only [cop, CO, mop, MO, Matrix.of_apply]
        exact pcongr fun j hj => by simp only [units, ne.symm, spin1, spin2, l.2, if_true, true_and, false_and, if_false]; split_ifs <;> first | omega | rfl
      simp only [update_of_ne zc, update_of_ne zd, units, zc, zd, false_and, if_false, Matrix.of_apply, bits8, bits4, Pi.one_apply]
  have x0 : x < 3 * N := by omega
  have y0 : y < N := by omega
  refine ⟨fun w w1 w2 => ?_, fun k hk l hl => ?_⟩
  --> w : ℕ;  w1 : 12 ≤ w;  w2 : w < 30  ⊢ f (spot N x y (spin1 w)) (spot N x y (spin2 w)) = EI w
  · obtain ⟨s1, s2, s3⟩ : spin1 w < 12 ∧ spin2 w < 12 ∧ spin1 w ≠ spin2 w := by unfold spin1 spin2; split_ifs <;> omega
    rw [he x y _ x0 y0 s1, he x y _ x0 y0 s2, hf _ _ _ _ (by simp [s3]), EI]
    refine congrArg (· / (2 : ℝ) - 1 / 4) (scongr fun a _ => scongr fun b _ =>
      Eq.trans (congrArg₂ _ (funext fun z => ?_) (funext fun z => ?_)) (Λ1_inside h hN ⟨x, x0⟩ ⟨x + 1, hx⟩ rfl y w a b))
    --> a : ℕ;  x✝¹ : a < 2;  b : ℕ;  x✝ : b < 2;  z : Cell (3 * N) N
    --> ⊢ (Matrix.of fun p q => ∏ j ∈ range 8, units (z = (⟨x, x0⟩, ↑y) ∧ j = ↑⟨spin1 w, s1⟩) (z = (⟨x, x0⟩, ↑y) ∧ j = ↑⟨spin2 w, s2⟩) a b (spinbit (↑p.1) (↑p.2) j) (spinbit (↑q.1) (↑q.2) j)) = update 1 (⟨x, x0⟩, ↑y) (cop w a b) z
    all_goals
      ext p q
      by_cases zc : z = (⟨x, x0⟩, (y : ZMod N))
      · rw [zc, update_self]; simp only [cop, CO, mop, MO, Matrix.of_apply]; exact pcongr fun j hj => by simp [units]
      simp only [update_of_ne zc, units, zc, false_and, if_false, Matrix.of_apply, bits8, bits4, Pi.one_apply]
  --> k : ℕ;  hk : k < 12;  l : ℕ;  hl : l < 12
  have b (kl : k / 8 = l / 8) : f (spot N x y k) (spot N (x + 1) y l) = EH k l := by
    rw [he x y _ x0 y0 hk, he _ y _ hx y0 hl, two _ _ (by simp)]
    --> ⊢ (∑ a ∈ range 2, ∑ b ∈ range 2, Λ1 (update (update 1 (⟨x + 1, hx⟩, ↑y) (cop (↑⟨l, hl⟩) b a)) (⟨x, x0⟩, ↑y) (cop (↑⟨k, hk⟩) a b)) (update (update 1 (⟨x + 1, hx⟩, ↑y) (mop (↑⟨l, hl⟩) b a)) (⟨x, x0⟩, ↑y) (mop (↑⟨k, hk⟩) a b))) / 2 - 1 / 4 = EH k l
    simp only [Λ1_beside h hN ⟨x, x0⟩ ⟨x + 1, hx⟩ rfl _ hk hl kl, EH]
  refine ⟨fun k8 l8 => ?_, b, fun kl => Eq.trans (sum_congr rfl fun _ _ => by rw [exchange_comm]) (b kl)⟩
  --> k8 : 8 ≤ k;  l8 : l < 8  ⊢ f (spot N x y k) (spot N x (y + 1) l) = EV k l
  rw [he x y _ x0 y0 hk, he x _ _ x0 hy hl, Nat.cast_succ, two _ _ (by simp [(zne hN).1])]
  --> ⊢ (∑ a ∈ range 2, ∑ b ∈ range 2, Λ1 (update (update 1 (⟨x, x0⟩, ↑y + 1) (cop (↑⟨l, hl⟩) b a)) (⟨x, x0⟩, ↑y) (cop (↑⟨k, hk⟩) a b)) (update (update 1 (⟨x, x0⟩, ↑y + 1) (mop (↑⟨l, hl⟩) b a)) (⟨x, x0⟩, ↑y) (mop (↑⟨k, hk⟩) a b))) / 2 - 1 / 4 = EV k l
  simp only [Λ1_above h hN ⟨x, x0⟩ ⟨x + 1, hx⟩ rfl _ k8 hk l8, EV]

def cellE (J : ℝ) (f : Site (3 * N) → Site (3 * N) → ℝ) (x y : ℕ) : ℝ :=
  let I (k l : ℕ) := f (spot N x y k) (spot N x y l)
  let V (k l : ℕ) := f (spot N x y k) (spot N x (y + 1) l)
  let H (k l : ℕ) := f (spot N x y k) (spot N (x + 1) y l)
  J * (I 0 2 + I 1 3 + I 2 4 + I 3 5 + I 4 6 + I 5 7 + I 6 8 + I 7 9 + I 8 10 + I 9 11 + I 0 1 + I 2 3 + I 4 5 + I 6 7 + I 8 9 + I 10 11
    + V 10 0 + V 11 1 + H 1 0 + H 3 2 + H 5 4 + H 7 6 + H 9 8 + H 11 10) + (I 2 5 + I 6 9 + V 10 1)
    + secondDimer * (f (spot N (x + 1) y 0) (spot N x y 3) + f (spot N (x + 1) y 4) (spot N x y 7) + f (spot N (x + 1) y 8) (spot N x y 11))
lemma energy_cells (J : ℝ) (f : Site (3 * N) → Site (3 * N) → ℝ) : energy J f = ∑ x ∈ range (3 * N), ∑ y ∈ range N, cellE J f x y := by
  have k (K : ZMod (2 * (3 * N)) → ℝ) : ∑ x, K x = ∑ a ∈ range (2 * (3 * N)), K a :=
    sum_nbij' ZMod.val (↑) (by simp [ZMod.val_lt]) (by simp) (by simp) (fun a ha => ZMod.val_cast_of_lt (mem_range.1 ha)) (by simp)
  have l (F : Site (3 * N) → ℝ) : ∑ z, F z = ∑ x ∈ range (3 * N), ∑ y ∈ range N, ∑ a ∈ range 2, ∑ b ∈ range 6, F ((2 * x + a : ℕ), (6 * y + b : ℕ) + 1) := by
    rw [Fintype.sum_prod_type, k, sum_range_mul]
    --> ⊢ ∑ a ∈ range (3 * N), ∑ c ∈ range 2, ∑ y, F (↑(2 * a + c), y) = …
    refine scongr fun x _ => Eq.trans (scongr fun a _ => ?_) sum_comm
    --> x : ℕ;  x✝¹ : x < 3 * N;  a : ℕ;  x✝ : a < 2
    --> ⊢ ∑ y, F (↑(2 * x + a), y) = ∑ y ∈ range N, ∑ b ∈ range 6, F (↑(2 * x + a), ↑(6 * y + b) + 1)
    rw [← Equiv.sum_comp (Equiv.addRight 1), k, show range (2 * (3 * N)) = range (6 * N) by congr 1; ring, sum_range_mul]; /-> ⊢ ∑ a_1 ∈ range N, ∑ c ∈ range 6, F (↑(2 * x + a), (Equiv.addRight 1) ↑(6 * a_1 + c)) = … -/ rfl
  have p1 (x a : ℕ) : par ((2 * x + a : ℕ) : ZMod (2 * (3 * N))) = a := by rw [map_natCast]; push_cast; /-> ⊢ 2 * ↑x + ↑a = ↑a -/ simp [show (2 : ZMod 2) = 0 from rfl]
  have p2 (y b : ℕ) : par (((6 * y + b : ℕ) : ZMod (2 * (3 * N))) + 1) = (b + 1 : ℕ) := by
    rw [map_add, map_natCast]; push_cast; /-> ⊢ 6 * ↑y + ↑b + par 1 = ↑b + 1 -/ simp [show (6 : ZMod 2) = 0 from rfl]
  simp only [energy, sumH, sumV, sumA, sumB, mul_sum, ← sum_add_distrib]
  --> ⊢ ∑ x, ((J * (f x (x.1 + 1, x.2) + f x (x.1, x.2 + 1)) + if par x.1 = 0 ∧ par x.2 = 0 then f x (x.1 + 1, x.2 + 1) else 0) + secondDimer * if par x.1 = 1 ∧ par x.2 = 1 then f (x.1 + 1, x.2) (x.1, x.2 + 1) else 0) = …
  rw [l]
  refine scongr fun x _ => scongr fun y _ => ?_
  --> x : ℕ;  x✝¹ : x < 3 * N;  y : ℕ;  x✝ : y < N  ⊢ (long)
  simp only [p1, p2, ZMod.natCast_eq_zero_iff_even, ZMod.natCast_eq_one_iff_odd, sum_range_succ, sum_range_zero, cellE, spot]
  norm_num
  ring_nf
end

theorem not_claim (h : Facts) (hδ : delta = secondDimer) (h0 : 0 < secondDimer) (hJ : 0 ≤ Numerics.upper) : ¬Claim Numerics.upper := by
  intro c
  --> c : Claim upper  ⊢ False
  obtain ⟨n0, c⟩ := Filter.eventually_atTop.1 (c _ hJ le_rfl)
  --> n0 : ℕ
  --> c : ∀ (b : ℕ), n0 ≤ b → ∀ [inst : NeZero b] (ψ : (Site b → Fin 2) → ℂ), IsState ψ → singletEnergy b ≤ mean (hamiltonian b upper) ψ
  have t := h.trial
  --> t : trial < -9 / 4 * (1 + delta)
  rw [hδ, ← sub_pos] at t
  --> t : 0 < -9 / 4 * (1 + secondDimer) - trial
  let C : ℝ := |Numerics.upper * 24 + 3 + secondDimer * 3 - trial|
  obtain ⟨M, hM⟩ := exists_nat_gt (max ((n0 + 3 : ℕ) : ℝ) (4 * C / (-9 / 4 * (1 + secondDimer) - trial)))
  --> M : ℕ;  hM : max (↑(n0 + 3)) (4 * C / (-9 / 4 * (1 + secondDimer) - trial)) < ↑M
  rw [max_lt_iff, Nat.cast_lt, div_lt_iff₀ t] at hM
  --> hM : n0 + 3 < M ∧ 4 * C < ↑M * (-9 / 4 * (1 + secondDimer) - trial)
  have : NeZero M := ⟨by omega⟩
  obtain ⟨f, f1, f2, f3⟩ := correlations (N := M) h (by omega) (c (3 * M) (by omega))
  --> f : Site (3 * M) → Site (3 * M) → ℝ;  f1 : singletEnergy (3 * M) ≤ energy upper f
  --> f2 : ∀ (x y : Site (3 * M)), f x y ≤ 1
  --> f3 : ∀ (x y : ℕ), x + 1 < 3 * M → y + 1 < M → (∀ (w : ℕ), 12 ≤ w → w < 30 → f (spot M x y (spin1 w)) (spot M x y (spin2 w)) = EI w) ∧ ∀ k < 12, ∀ l < 12, (8 ≤ k → l < 8 → f (spot M x y k) (spot M x (y + 1) l) = EV k l) ∧ (k / 8 = l / 8 → f (spot M x y k) (spot M (x + 1) y l) = EH k l) ∧ (k / 8 = l / 8 → f (spot M (x + 1) y l) (spot M x y k) = EH k l)
  have C0 : 0 ≤ C := abs_nonneg _
  have b (x) (hx : x < 3 * M) (y) (hy : y < M) : cellE Numerics.upper f x y ≤ trial + (if x = 3 * M - 1 then C else 0) + if y = M - 1 then C else 0 := by
    by_cases e : x = 3 * M - 1 ∨ y = M - 1
    --> e : x = 3 * M - 1 ∨ y = M - 1
    · have : cellE Numerics.upper f x y ≤ cellE (N := M) Numerics.upper (fun _ _ => 1) x y := by
        simp only [cellE]; gcongr <;> exact f2 _ _
      conv_rhs at this => simp only [cellE]
      --> this : cellE upper f x y ≤ upper * (1 + 1 + 1 + 1 + 1 + 1 + 1 + 1 + 1 + 1 + 1 + 1 + 1 + 1 + 1 + 1 + 1 + 1 + 1 + 1 + 1 + 1 + 1 + 1) + (1 + 1 + 1) + secondDimer * (1 + 1 + 1)
      have : _ ≤ C := le_abs_self _
      --> this : upper * 24 + 3 + secondDimer * 3 - trial ≤ C
      split_ifs <;> first | omega | linarith
    --> e : ¬(x = 3 * M - 1 ∨ y = M - 1)
    obtain ⟨i, v⟩ := f3 x y (by omega) (by omega)
    --> i : ∀ (w : ℕ), 12 ≤ w → w < 30 → f (spot M x y (spin1 w)) (spot M x y (spin2 w)) = EI w
    --> v : ∀ k < 12, ∀ l < 12, (8 ≤ k → l < 8 → f (spot M x y k) (spot M x (y + 1) l) = EV k l) ∧ (k / 8 = l / 8 → f (spot M x y k) (spot M (x + 1) y l) = EH k l) ∧ (k / 8 = l / 8 → f (spot M (x + 1) y l) (spot M x y k) = EH k l)
    rw [if_neg (by omega), if_neg (by omega), add_zero, add_zero, trial, hδ]
    --> ⊢ cellE upper f x y ≤ upper * (EI 12 + EI 13 + EI 14 + EI 15 + EI 16 + EI 17 + EI 18 + EI 19 + EI 20 + EI 21 + EI 22 + EI 23 + EI 24 + EI 25 + EI 26 + EI 27 + EV 10 0 + EV 11 1 + EH 1 0 + EH 3 2 + EH 5 4 + EH 7 6 + EH 9 8 + EH 11 10) + (EI 28 + EI 29 + EV 10 1) + secondDimer * (EH 3 0 + EH 7 4 + EH 11 8)
    refine le_of_eq ?_
    --> ⊢ cellE upper f x y = …
    simp (disch := omega) only [cellE, ← i, (v _ _ _ _).1, (v _ _ _ _).2.1, (v _ _ _ _).2.2]
    simp [spin1, spin2]
  have := (energy_cells _ f ▸ f1).trans (sum_le_sum fun x hx => sum_le_sum fun y hy => b x (mem_range.1 hx) y (mem_range.1 hy))
  --> this : singletEnergy (3 * M) ≤ ∑ i ∈ range (3 * M), ∑ i_1 ∈ range M, ((trial + if i = 3 * M - 1 then C else 0) + if i_1 = M - 1 then C else 0)
  have M0 : 0 < M := by omega
  simp [sum_add_distrib, M0, singletEnergy] at this
  --> this : -3 / 4 * (1 + secondDimer) * (3 * ↑M) ^ 2 ≤ 3 * ↑M * (↑M * trial) + ↑M * C + 3 * ↑M * C
  have M1 : (0 : ℝ) < M := Nat.cast_pos.2 M0
  nlinarith [mul_lt_mul_of_pos_left hM.2 M1, mul_nonneg C0 M1.le]

end SS
end

theorem main : Facts → Claim (0.6525928) ∧ ¬Claim (0.6806) :=
  fun h => ⟨SS.lower h (by norm_num [Numerics.delta, secondDimer]) (by norm_num [secondDimer]) (by rw [h.sym]; norm_num [secondDimer]) _ h.lower,
    SS.not_claim h (by norm_num [Numerics.delta, secondDimer]) (by norm_num [secondDimer]) (by norm_num [Numerics.upper])⟩
```
